# 4 electrons in a trap: bounds proved in Lean

## Problem

I want rigorous lower and upper bounds on the lowest energy of an artificial atom, 4 electrons in a three-dimensional harmonic trap with no nucleus, in hartree. The trap is centred on the origin, and its frequencies along x, y and z are 0.0037, 0.0037 and 0.0037 in atomic units. The electrons are nonrelativistic and repel by Coulomb's law. They all have spin up.

## Result

The exact value is between 0.1542119223450774001073 and 0.1542119223453072805819. The bounds differ by 1.5e-12 of the upper one.

## The claim in Lean 4

```lean
import Mathlib

open MeasureTheory

abbrev Space := EuclideanSpace ℝ (Fin 3)

/-- `N` quantum particles: their masses, their potential energy, and a condition on their wave function. -/
structure Particles (N : ℕ) where
  mass : Fin N → ℝ
  potential : (Fin N → Space) → ℝ
  Allowed : ((Fin N → Space) → ℝ) → Prop

def Particles.IsState {N : ℕ} (S : Particles N) (ψ : (Fin N → Space) → ℝ) : Prop :=
  ContDiff ℝ (⊤ : ℕ∞) ψ ∧ HasCompactSupport ψ ∧ S.Allowed ψ ∧ ∫ x, ψ x ^ 2 = 1

noncomputable def kinetic {N : ℕ} (mass : Fin N → ℝ) (ψ : (Fin N → Space) → ℝ)
    (x : Fin N → Space) : ℝ :=
  ∑ i, ∑ k, fderiv ℝ ψ x (Pi.single i (EuclideanSpace.single k 1)) ^ 2 / (2 * mass i)

noncomputable def Particles.energy {N : ℕ} (S : Particles N) (ψ : (Fin N → Space) → ℝ) : ℝ :=
  ∫ x, (kinetic S.mass ψ x + S.potential x * ψ x ^ 2)

noncomputable def Particles.groundEnergy {N : ℕ} (S : Particles N) : ℝ :=
  sInf (S.energy '' {ψ | S.IsState ψ})

/-- The Pauli principle for electrons, of which the first `up` have spin up and the rest spin down. -/
def Pauli {N : ℕ} (up : ℕ) (ψ : (Fin N → Space) → ℝ) : Prop :=
  ∀ i j : Fin N, i ≠ j → (i.val < up ↔ j.val < up) → ∀ x, ψ (x ∘ Equiv.swap i j) = -ψ x

/-- The Coulomb energy of electrons at `x`, among nuclei given as (charge, position). -/
noncomputable def coulomb {N : ℕ} (nuclei : List (ℝ × Space)) (x : Fin N → Space) : ℝ :=
  ∑ i, ((∑ j ∈ Finset.Iio i, 1 / ‖x i - x j‖) - (nuclei.map fun n => n.1 / ‖x i - n.2‖).sum)

/-- The Coulomb repulsion of the nuclei, with each pair counted once. -/
noncomputable def nuclearRepulsion : List (ℝ × Space) → ℝ
  | [] => 0
  | n :: rest => (rest.map fun m => n.1 * m.1 / ‖n.2 - m.2‖).sum + nuclearRepulsion rest

/-- `N` electrons, `up` of them with spin up, among fixed nuclei. -/
noncomputable def molecule (N up : ℕ) (nuclei : List (ℝ × Space)) : Particles N where
  mass _ := 1
  potential x := coulomb nuclei x + nuclearRepulsion nuclei
  Allowed := Pauli up

/-- The same particles, with a further condition on their wave function. -/
def Particles.restrict {N : ℕ} (S : Particles N) (P : ((Fin N → Space) → ℝ) → Prop) : Particles N :=
  { S with Allowed := fun ψ => S.Allowed ψ ∧ P ψ }

/-- The same particles, with `V` added to their potential energy. -/
def Particles.perturb {N : ℕ} (S : Particles N) (V : (Fin N → Space) → ℝ) : Particles N :=
  { S with potential := fun x => S.potential x + V x }

/-- The energy levels, by the min-max principle. They are counted from 0, with multiplicity. -/
noncomputable def Particles.level {N : ℕ} (S : Particles N) (k : ℕ) : ℝ :=
  sInf {E | ∃ ψ : Fin (k + 1) → (Fin N → Space) → ℝ, ∀ c : Fin (k + 1) → ℝ, ∑ a, c a ^ 2 = 1 →
    S.IsState (∑ a, c a • ψ a) ∧ S.energy (∑ a, c a • ψ a) ≤ E}

noncomputable def mean {N : ℕ} (f ψ : (Fin N → Space) → ℝ) : ℝ :=
  ∫ x, f x * ψ x ^ 2

/-- The value of `A` in the ground state, or its least value if there are several: the lower limit of
`A ψ` as the energy of `ψ` tends to the lowest. -/
noncomputable def Particles.groundValue {N : ℕ} (S : Particles N) (A : ((Fin N → Space) → ℝ) → ℝ) : ℝ :=
  sSup {a | ∃ ε > 0, ∀ ψ, S.IsState ψ → S.energy ψ ≤ S.groundEnergy + ε → a ≤ A ψ}

/-- The energy of electrons at `x` in a harmonic trap with frequencies `ω` along the three axes. -/
noncomputable def trap {N : ℕ} (ω : Fin 3 → ℝ) (x : Fin N → Space) : ℝ :=
  ∑ i, ∑ k, (ω k * x i k) ^ 2 / 2

noncomputable def quantity : ℝ :=
  ((molecule 4 4 []).perturb (trap ![0.0037, 0.0037, 0.0037])).groundEnergy

def Claim (bound : ℝ) : Prop :=
  bound ≤ quantity
```

## Numerical facts

These assertions were checked in ball arithmetic. The proof assumes them, as the proposition `Facts` about exact real numbers, with their definitions in the namespace `Numerics`. A body of `...` stands for an array in the certificate.

```python
bits = 192
def ql(i: Nat, k: Nat) -> Real: ...
def en(i: Nat, k: Nat) -> Nat: ...
def zz(m: Nat) -> Nat: ...
def ix(a: Nat, b: Nat, c: Nat) -> Nat: ...
def YY(m: Nat, i: Nat, j: Nat) -> Real: ...
def tt(P: Nat, I: Nat, p: Nat) -> Nat: ...
def nb(P: Nat) -> Nat: ...
def ell(I: Nat) -> Real: ...
def beta7() -> Real: ...
@table(90, 90)
def ch(n: Nat, k: Nat) -> Real:
    return choose(n, k)
@table(41)
def qc(i: Nat) -> Real:
    return ql(i,0) + ql(i,1) + ql(i,2)
@table(3001, 84)
def tc(j: Nat, k: Nat) -> Real:
    def T(n: Nat) -> Real:
        return ch(n, k) * (j / 100)**(n - k)
    return sum(qc(i) / real(2)**i * (16.4398 * T(2*i) + 3/32 * T(2*i+3) - 31/6 * T(2*i+1)) for i in range(41)) - T(1)
assert all(0 <= tc(j, 0) + sum(min(tc(j, k+1), 0) * (1/100)**(k+1) for k in range(83)) for j in range(3000)) and all(0 <= tc(3000, k) for k in range(84))
@table(81, 96, 14)
def XX(k: Nat, n: Nat, m: Nat) -> Real:
    return (factorial(n) if n == m else 0) if k == 0 else (XX(k-1, n+1, m) + n * XX(k-1, n-1, m) if n < 95 else 0)
@table(41, 14, 14, 14, 14)
def X2(l: Nat, a: Nat, b: Nat, c: Nat, d: Nat) -> Real:
    return sum(ch(l, i) * (XX(2*i, a, b) * XX(2*(l-i), c, d)) for i in range(l+1))
@table(560, 560)
def RR(i: Nat, j: Nat) -> Real:
    return sum(qc(l) * sum(ch(l, a) * (XX(2*a, en(i,0), en(j,0)) * X2(l-a, en(i,1), en(j,1), en(i,2), en(j,2))) for a in range(l+1)) for l in range(41))
@table(14, 560, 560)
def RY(m: Nat, k: Nat, j: Nat) -> Real:
    return sum(RR(k, l) * YY(m, l, j) for l in range(zz(m))) if k < zz(m) and j < zz(m) else 0
@table(14, 560, 560)
def AA(m: Nat, i: Nat, j: Nat) -> Real:
    return 2 * YY(m, i, j) - sum(YY(m, k, i) * RY(m, k, j) for k in range(zz(m))) if i < zz(m) and j < zz(m) else 0
@table(14, 14, 27)
def Ro(n: Nat, s: Nat, i: Nat) -> Real:
    return (1 if s == 0 else ((0 if i == 0 else Ro(n, s-1, i-1)) - (Ro(n, s-1, i) if i < s else 0)) / sqrt(2)) if n == 0 else ((0 if i == 0 else Ro(n-1, s, i-1)) + (Ro(n-1, s, i) if i < n + s else 0)) / sqrt(2)
@table(560)
def dg(i: Nat) -> Nat:
    return en(i,0) + en(i,1) + en(i,2)
@table(560)
def fi(i: Nat) -> Real:
    return 1 / (factorial(en(i,0)) * factorial(en(i,1)) * factorial(en(i,2)))
def top(P: Nat) -> Nat:
    return 12 + (P + P // 2 + P // 4) % 2
assert all(ix(en(i,0), en(i,1), en(i,2)) == i for i in range(560)) and all(zz(m) <= 560 and all(dg(i) <= m for i in range(zz(m))) for m in range(14)) and all(m < a+b+c or (ix(a,b,c) < zz(m) and en(ix(a,b,c),0) == a and en(ix(a,b,c),1) == b and en(ix(a,b,c),2) == c) for m in range(14) for a in range(14) for b in range(14) for c in range(14))
def cnt(P: Nat, a: Nat, b: Nat, c: Nat) -> Nat:
    return sum(1 if tt(P,I,p) == a and tt(P,I,(p+1)%3) == b and tt(P,I,(p+2)%3) == c else 0 for I in range(nb(P)) for p in range(3))
def mis(P: Nat, a: Nat, b: Nat, c: Nat, k: Nat) -> Nat:
    return (en(a,k) + en(b,k) + en(c,k) + P // 2**k) % 2
assert all(tt(P,I,p) < 560 and dg(tt(P,I,p)) + dg(tt(P,I,(p+1)%3)) + dg(tt(P,I,(p+2)%3)) <= top(P) for P in range(8) for I in range(nb(P)) for p in range(3))
assert all(top(P) < dg(a)+dg(b)+dg(c) or a == b or b == c or a == c or (dg(a)+dg(b)) % 2 == 1 or (dg(b)+dg(c)) % 2 == 1 or mis(P,a,b,c,0) == 1 or mis(P,a,b,c,1) == 1 or mis(P,a,b,c,2) == 1 or cnt(P,a,b,c) + cnt(P,b,a,c) == 1 for P in range(8) for a in range(560) for b in range(560) for c in range(560))
def ok(a: Nat, b: Nat, s: Nat) -> Nat:
    return 1 if en(s,0) <= en(a,0)+en(b,0) and en(s,1) <= en(a,1)+en(b,1) and en(s,2) <= en(a,2)+en(b,2) else 0
def rr3(a: Nat, b: Nat, s: Nat, d: Nat) -> Real:
    return prod(Ro(en(a,k)+en(b,k)-en(s,k), en(s,k), en(d,k)) for k in range(3))
@table(8, 3300, 3, 560)
def okt(P: Nat, I: Nat, p: Nat, s: Nat) -> Nat:
    a = tt(P,I,p)
    b = tt(P,I,(p+1)%3)
    return 0 if ok(a,b,s) == 0 else 1 + ix(en(a,0)+en(b,0)-en(s,0), en(a,1)+en(b,1)-en(s,1), en(a,2)+en(b,2)-en(s,2))
@table(8, 3300, 3, 560)
def Ut(P: Nat, I: Nat, p: Nat, s: Nat) -> Real:
    a = tt(P,I,p)
    b = tt(P,I,(p+1)%3)
    return 0 if ok(a,b,s) == 0 else rr3(a,b,s,a) - rr3(a,b,s,b)
def two(P: Nat, I: Nat, p: Nat, J: Nat, q: Nat, c: Nat) -> Real:
    m = top(P) - dg(c)
    return sum(0 if okt(P,I,p,s) == 0 or okt(P,J,q,s) == 0 else fi(s) * Ut(P,I,p,s) * Ut(P,J,q,s) * AA(m - dg(s), okt(P,I,p,s) - 1, okt(P,J,q,s) - 1) for s in range(zz(m)))
def bet(P: Nat) -> Real:
    return beta7() if P == 7 else 40.2
def WW(P: Nat, I: Nat, J: Nat) -> Real:
    return sum(fi(tt(P,I,(p+2)%3)) * two(P,I,p,J,q,tt(P,I,(p+2)%3)) if tt(P,I,(p+2)%3) == tt(P,J,(q+2)%3) else 0 for p in range(3) for q in range(3))
def dia(P: Nat, a: Nat, b: Nat, c: Nat) -> Real:
    return ((dg(a)+dg(b)+dg(c)) / 2 + 133/4 - bet(P)) * (fi(a) * fi(b) * fi(c))
def el(P: Nat, I: Nat) -> Real:
    return ell(I) if P == 7 else 0
assert all(P == 2 or P == 4 or P == 5 or P == 6 or psd(nb(P), lambda I, J: (dia(P, tt(P,I,0), tt(P,I,1), tt(P,I,2)) if I == J else 0) + WW(P,I,J) + el(P,I) * el(P,J)) for P in range(8))
def NG() -> Nat: ...
def EL() -> Real: ...
def ga(n: Nat, k: Nat) -> Real: ...
def gc(n: Nat, m: Nat) -> Real: ...
@table(NG(), 8)
def co(n: Nat, m: Nat) -> Real:
    return (-1)**m * sum(gc(n,k) * ch(k,m) * 1.6**k for k in range(8))
@table(NG(), 8, 3)
def cx(n: Nat, m: Nat, j: Nat) -> Real:
    return co(n,m) * (m/32)**j
EM = (EL() + beta7()) / 2
ka = 4 / (3 * sqrt(pi) * sqrt(0.0037))
k2 = 2 / (3 * 0.0037)
k3 = 8 / (3 * pi * 0.0037)
dl = (beta7() - EL())**2 / 4
def cc(s: Real, t: Real, n: Real) -> Real:
    p = s*t
    m = n*n
    D = p-m
    r = sqrt(D)
    return 4/(3*r) if n == 0 else (arctan(n/r)*(m-D)/n + r)/m
def fin(Ja: Real, Jb: Real, Jc: Real, Jd: Real, Je: Real, Jf: Real, Aa: Real, Ab: Real, Ac: Real, Ad: Real, Ae: Real, Af: Real, Ba: Real, Bb: Real, Bc: Real, Bd: Real, Be: Real, Bf: Real, Pa: Real, Pb: Real, Pc: Real, Pd: Real, Pe: Real, Pf: Real, Qa: Real, Qb: Real, Qc: Real, Qd: Real, Qe: Real, Qf: Real, Ga: Real, Gb: Real, Gc: Real, Gd: Real, Ge: Real, Gf: Real, u: Real, V: Real, VV: Real, gs: Real, w00: Real, w01: Real, w02: Real, w10: Real, w11: Real, w12: Real, w20: Real, w21: Real, w22: Real) -> Real:
    M00 = Ja*Aa+Jd*Ad+Je*Ae
    M01 = Ja*Ad+Jd*Ab+Je*Af
    M02 = Ja*Ae+Jd*Af+Je*Ac
    M10 = Jd*Aa+Jb*Ad+Jf*Ae
    M11 = Jd*Ad+Jb*Ab+Jf*Af
    M12 = Jd*Ae+Jb*Af+Jf*Ac
    M20 = Je*Aa+Jf*Ad+Jc*Ae
    M21 = Je*Ad+Jf*Ab+Jc*Af
    M22 = Je*Ae+Jf*Af+Jc*Ac
    z = 2.5*u
    tA = 5*(Aa+Ab+Ac)-EM
    tB = 5*(Ba+Bb+Bc)-EM
    tJ = z*(Ja+Jb+Jc)
    a0 = V+tA+tJ/2-2*z*(Pa*Ja+Pb*Jb+Pc*Jc+2*(Pd*Jd+Pe*Je+Pf*Jf))
    b0 = V+tB+tJ/2-2*z*(Qa*Ja+Qb*Jb+Qc*Jc+2*(Qd*Jd+Qe*Je+Qf*Jf))
    a1 = 15-4*z*(M00+M11+M22)
    b1 = 15-4*z*(Ba*Ja+Bb*Jb+Bc*Jc+2*(Bd*Jd+Be*Je+Bf*Jf))
    a2 = -2*tJ
    Xa = (M00*M00+M01*M01+M02*M02)
    Xb = (M10*M10+M11*M11+M12*M12)
    Xc = (M20*M20+M21*M21+M22*M22)
    Xd = (M00*M10+M01*M11+M02*M12)
    Xe = (M00*M20+M01*M21+M02*M22)
    Xf = (M10*M20+M11*M21+M12*M22)
    Ya = (M00*Ja+M01*Jd+M02*Je)
    Yb = (M10*Jd+M11*Jb+M12*Jf)
    Yc = (M20*Je+M21*Jf+M22*Jc)
    Yd = (M00*Jd+M01*Jb+M02*Jf)
    Ye = (M00*Je+M01*Jf+M02*Jc)
    Yf = (M10*Je+M11*Jf+M12*Jc)
    Za = (Ja*Ja+Jd*Jd+Je*Je)
    Zb = (Jd*Jd+Jb*Jb+Jf*Jf)
    Zc = (Je*Je+Jf*Jf+Jc*Jc)
    Zd = (Ja*Jd+Jd*Jb+Je*Jf)
    Ze = (Ja*Je+Jd*Jf+Je*Jc)
    Zf = (Jd*Je+Jb*Jf+Jf*Jc)
    y0 = w00/4-w02
    y1 = w10/4-w12
    y2 = w20/4-w22
    return w00*(VV-V*V-dl) + a0*(w00*b0+w01*b1+w02*a2) + a1*(w10*b0+w11*b1+w12*a2) + a2*(w20*b0+w21*b1+w22*a2) + 4*z*u*(w00*(Xa*Qa+Xb*Qb+Xc*Qc+2*(Xd*Qd+Xe*Qe+Xf*Qf))+2*w01*(Xa*Ba+Xb*Bb+Xc*Bc+2*(Xd*Bd+Xe*Be+Xf*Bf))-y0*(Xa+Xb+Xc) + 2*(w10*(Ya*Qa+Yb*Qb+Yc*Qc+2*(Yd*Qd+Ye*Qe+Yf*Qf))+2*w11*(Ya*Ba+Yb*Bb+Yc*Bc+2*(Yd*Bd+Ye*Be+Yf*Bf))-y1*(Ya+Yb+Yc)) + (w20-w00/4)*(Za*Qa+Zb*Qb+Zc*Qc+2*(Zd*Qd+Ze*Qe+Zf*Qf))+2*(w21-w01/4)*(Za*Ba+Zb*Bb+Zc*Bc+2*(Zd*Bd+Ze*Be+Zf*Bf))-(y2-y0/4)*(Za+Zb+Zc)) + gs*(w00*(Ga*(Pa+Qa)+Gb*(Pb+Qb)+Gc*(Pc+Qc)+2*(Gd*(Pd+Qd)+Ge*(Pe+Qe)+Gf*(Pf+Qf)))+2*(w10*(Ga*Aa+Gb*Ab+Gc*Ac+2*(Gd*Ad+Ge*Ae+Gf*Af))+w01*(Ga*Ba+Gb*Bb+Gc*Bc+2*(Gd*Bd+Ge*Be+Gf*Bf)))+(w20+w02-w00/2)*(Ga+Gb+Gc))
def big(Aa: Real, Ab: Real, Ac: Real, Ad: Real, Ae: Real, Af: Real, Ba: Real, Bb: Real, Bc: Real, Bd: Real, Be: Real, Bf: Real, Pa: Real, Pb: Real, Pc: Real, Pd: Real, Pe: Real, Pf: Real, Qa: Real, Qb: Real, Qc: Real, Qd: Real, Qe: Real, Qf: Real, x: Real, w00: Real, w01: Real, w02: Real, w10: Real, w11: Real, w12: Real, w20: Real, w21: Real, w22: Real) -> Real:
    Ca = Aa+Ba+x
    Cb = Ab+Bb+x
    Cc = Ac+Bc+x
    Cd = Ad+Bd
    Ce = Ae+Be
    Cf = Af+Bf
    Ja = Cb*Cc-Cf*Cf
    Jb = Ca*Cc-Ce*Ce
    Jc = Ca*Cb-Cd*Cd
    Jd = Ce*Cf-Cc*Cd
    Je = Cd*Cf-Cb*Ce
    Jf = Cd*Ce-Ca*Cf
    d = Ca*Ja+Cd*Jd+Ce*Je
    u = 1/d
    r = sqrt(d)
    v00 = Ja+Jd
    v01 = Jd+Jb
    v02 = Je+Jf
    s0 = v00+v01
    i0 = 1/s0
    r0 = 1/sqrt(s0)
    h0 = r0*i0
    g00 = h0*v00
    g01 = h0*v01
    g02 = h0*v02
    v10 = Ja-Jd
    v11 = Jd-Jb
    v12 = Je-Jf
    s1 = v10-v11
    i1 = 1/s1
    r1 = 1/sqrt(s1)
    h1 = r1*i1
    g10 = h1*v10
    g11 = h1*v11
    g12 = h1*v12
    v20 = Ja+Je
    v21 = Jd+Jf
    v22 = Je+Jc
    s2 = v20+v22
    i2 = 1/s2
    r2 = 1/sqrt(s2)
    h2 = r2*i2
    g20 = h2*v20
    g21 = h2*v21
    g22 = h2*v22
    v30 = Ja-Je
    v31 = Jd-Jf
    v32 = Je-Jc
    s3 = v30-v32
    i3 = 1/s3
    r3 = 1/sqrt(s3)
    h3 = r3*i3
    g30 = h3*v30
    g31 = h3*v31
    g32 = h3*v32
    v40 = Jd+Je
    v41 = Jb+Jf
    v42 = Jf+Jc
    s4 = v41+v42
    i4 = 1/s4
    r4 = 1/sqrt(s4)
    h4 = r4*i4
    g40 = h4*v40
    g41 = h4*v41
    g42 = h4*v42
    v50 = Jd-Je
    v51 = Jb-Jf
    v52 = Jf-Jc
    s5 = v51-v52
    i5 = 1/s5
    r5 = 1/sqrt(s5)
    h5 = r5*i5
    g50 = h5*v50
    g51 = h5*v51
    g52 = h5*v52
    return u*u/r*fin(Ja, Jb, Jc, Jd, Je, Jf, Aa, Ab, Ac, Ad, Ae, Af, Ba, Bb, Bc, Bd, Be, Bf, Pa, Pb, Pc, Pd, Pe, Pf, Qa, Qb, Qc, Qd, Qe, Qf, (g00*v00+g10*v10+g20*v20+g30*v30+g40*v40+g50*v50), (g01*v01+g11*v11+g21*v21+g31*v31+g41*v41+g51*v51), (g02*v02+g12*v12+g22*v22+g32*v32+g42*v42+g52*v52), (g00*v01+g10*v11+g20*v21+g30*v31+g40*v41+g50*v51), (g00*v02+g10*v12+g20*v22+g30*v32+g40*v42+g50*v52), (g01*v02+g11*v12+g21*v22+g31*v32+g41*v42+g51*v52), u, ka*r*(r0+r1+r2+r3+r4+r5), d*(k2*(i0+i1+i2+i3+i4+i5)+k3*(cc(s1,s0,v10+v11)+cc(s2,s0,v20+v21)+cc(s2,s1,v20-v21)+cc(s3,s0,v30+v31)+cc(s3,s1,v30-v31)+cc(s3,s2,v30+v32)+cc(s4,s0,v40+v41)+cc(s4,s1,v40-v41)+cc(s4,s2,v40+v42)+cc(s4,s3,v40-v42)+cc(s5,s0,v50+v51)+cc(s5,s1,v50-v51)+cc(s5,s2,v50+v52)+cc(s5,s3,v50-v52)+cc(s5,s4,v51+v52))), ka*r*u, w00, w01, w02, w10, w11, w12, w20, w21, w22)
def EU() -> Real: ...
def small(Aa: Real, Ab: Real, Ac: Real, Ad: Real, Ae: Real, Af: Real, Ba: Real, Bb: Real, Bc: Real, Bd: Real, Be: Real, Bf: Real, Qa: Real, Qb: Real, Qc: Real, Qd: Real, Qe: Real, Qf: Real, x: Real, w00: Real, w01: Real, w02: Real) -> Real:
    Ca = Aa+Ba+x
    Cb = Ab+Bb+x
    Cc = Ac+Bc+x
    Cd = Ad+Bd
    Ce = Ae+Be
    Cf = Af+Bf
    Ja = Cb*Cc-Cf*Cf
    Jb = Ca*Cc-Ce*Ce
    Jc = Ca*Cb-Cd*Cd
    Jd = Ce*Cf-Cc*Cd
    Je = Cd*Cf-Cb*Ce
    Jf = Cd*Ce-Ca*Cf
    d = Ca*Ja+Cd*Jd+Ce*Je
    u = 1/d
    r = sqrt(d)
    z = 2.5*u
    tJ = z*(Ja+Jb+Jc)
    return u*u/r*(w00*(ka*r*(1/sqrt(Ja+Jb+2*Jd)+1/sqrt(Ja+Jb-2*Jd)+1/sqrt(Ja+Jc+2*Je)+1/sqrt(Ja+Jc-2*Je)+1/sqrt(Jb+Jc+2*Jf)+1/sqrt(Jb+Jc-2*Jf))+5*(Ba+Bb+Bc)-EU()+tJ/2-2*z*(Qa*Ja+Qb*Jb+Qc*Jc+2*(Qd*Jd+Qe*Je+Qf*Jf)))+w01*(15-4*z*(Ba*Ja+Bb*Jb+Bc*Jc+2*(Bd*Jd+Be*Je+Bf*Jf)))-2*w02*tJ)
def pa(p: Nat, a: Real, b: Real, c: Real, d: Real, e: Real, f: Real) -> Real:
    return a if p == 0 else b if p == 1 else a if p == 2 else a if p == 3 else b if p == 4 else b if p == 5 else c if p == 6 else a if p == 7 else a if p == 8 else c if p == 9 else b if p == 10 else b if p == 11 else c if p == 12 else a if p == 13 else c if p == 14 else a if p == 15 else c if p == 16 else b if p == 17 else c if p == 18 else b if p == 19 else c if p == 20 else b if p == 21 else a if p == 22 else c
def pb(p: Nat, a: Real, b: Real, c: Real, d: Real, e: Real, f: Real) -> Real:
    return b if p == 0 else a if p == 1 else c if p == 2 else b if p == 3 else c if p == 4 else a if p == 5 else a if p == 6 else c if p == 7 else c if p == 8 else b if p == 9 else c if p == 10 else c if p == 11 else a if p == 12 else b if p == 13 else a if p == 14 else c if p == 15 else b if p == 16 else a if p == 17 else b if p == 18 else c if p == 19 else b if p == 20 else a if p == 21 else b if p == 22 else a
def pc(p: Nat, a: Real, b: Real, c: Real, d: Real, e: Real, f: Real) -> Real:
    return c if p == 0 else c if p == 1 else b if p == 2 else c if p == 3 else a if p == 4 else c if p == 5 else b if p == 6 else b if p == 7 else b if p == 8 else a if p == 9 else a if p == 10 else a if p == 11 else b if p == 12 else c if p == 13 else b if p == 14 else b if p == 15 else a if p == 16 else c if p == 17 else a if p == 18 else a if p == 19 else a if p == 20 else c if p == 21 else c if p == 22 else b
def pd(p: Nat, a: Real, b: Real, c: Real, d: Real, e: Real, f: Real) -> Real:
    return d if p == 0 else d if p == 1 else e if p == 2 else d if p == 3 else f if p == 4 else d if p == 5 else e if p == 6 else e if p == 7 else -e if p == 8 else f if p == 9 else f if p == 10 else -f if p == 11 else e if p == 12 else -d if p == 13 else -e if p == 14 else -e if p == 15 else f if p == 16 else -d if p == 17 else -f if p == 18 else -f if p == 19 else -f if p == 20 else -d if p == 21 else -d if p == 22 else -e
def pe(p: Nat, a: Real, b: Real, c: Real, d: Real, e: Real, f: Real) -> Real:
    return e if p == 0 else f if p == 1 else d if p == 2 else -e if p == 3 else d if p == 4 else -f if p == 5 else f if p == 6 else -d if p == 7 else d if p == 8 else e if p == 9 else -d if p == 10 else d if p == 11 else -f if p == 12 else e if p == 13 else -f if p == 14 else -d if p == 15 else -e if p == 16 else f if p == 17 else -e if p == 18 else -d if p == 19 else e if p == 20 else -f if p == 21 else -e if p == 22 else f
def pf(p: Nat, a: Real, b: Real, c: Real, d: Real, e: Real, f: Real) -> Real:
    return f if p == 0 else e if p == 1 else f if p == 2 else -f if p == 3 else e if p == 4 else -e if p == 5 else d if p == 6 else -f if p == 7 else -f if p == 8 else d if p == 9 else -e if p == 10 else -e if p == 11 else -d if p == 12 else -f if p == 13 else d if p == 14 else f if p == 15 else -d if p == 16 else -e if p == 17 else d if p == 18 else e if p == 19 else -d if p == 20 else e if p == 21 else f if p == 22 else -d
@table(NG(), 24, 6)
def gp(n: Nat, p: Nat, k: Nat) -> Real:
    return pa(p,ga(n,0),ga(n,1),ga(n,2),ga(n,3),ga(n,4),ga(n,5)) if k == 0 else pb(p,ga(n,0),ga(n,1),ga(n,2),ga(n,3),ga(n,4),ga(n,5)) if k == 1 else pc(p,ga(n,0),ga(n,1),ga(n,2),ga(n,3),ga(n,4),ga(n,5)) if k == 2 else pd(p,ga(n,0),ga(n,1),ga(n,2),ga(n,3),ga(n,4),ga(n,5)) if k == 3 else pe(p,ga(n,0),ga(n,1),ga(n,2),ga(n,3),ga(n,4),ga(n,5)) if k == 4 else pf(p,ga(n,0),ga(n,1),ga(n,2),ga(n,3),ga(n,4),ga(n,5))
@table(NG(), 24, 6)
def gq(n: Nat, p: Nat, k: Nat) -> Real:
    return (gp(n,p,0)*gp(n,p,0)+gp(n,p,3)*gp(n,p,3)+gp(n,p,4)*gp(n,p,4)) if k == 0 else (gp(n,p,3)*gp(n,p,3)+gp(n,p,1)*gp(n,p,1)+gp(n,p,5)*gp(n,p,5)) if k == 1 else (gp(n,p,4)*gp(n,p,4)+gp(n,p,5)*gp(n,p,5)+gp(n,p,2)*gp(n,p,2)) if k == 2 else (gp(n,p,0)*gp(n,p,3)+gp(n,p,3)*gp(n,p,1)+gp(n,p,4)*gp(n,p,5)) if k == 3 else (gp(n,p,0)*gp(n,p,4)+gp(n,p,3)*gp(n,p,5)+gp(n,p,4)*gp(n,p,2)) if k == 4 else (gp(n,p,3)*gp(n,p,4)+gp(n,p,1)*gp(n,p,5)+gp(n,p,5)*gp(n,p,2))
def wt(n: Nat, l: Nat, s: Nat, j: Nat, k: Nat) -> Real:
    return sum(cx(n,a,j)*cx(l,b,k) if a+b == s else 0 for a in range(8) for b in range(8))
def bigs(n: Nat, l: Nat, s: Nat) -> Real:
    w00 = wt(n,l,s,0,0)
    w01 = wt(n,l,s,0,1)
    w02 = wt(n,l,s,0,2)
    w10 = wt(n,l,s,1,0)
    w11 = wt(n,l,s,1,1)
    w12 = wt(n,l,s,1,2)
    w20 = wt(n,l,s,2,0)
    w21 = wt(n,l,s,2,1)
    w22 = wt(n,l,s,2,2)
    x = s/32
    return sum(big(gp(n,0,0), gp(n,0,1), gp(n,0,2), gp(n,0,3), gp(n,0,4), gp(n,0,5), gp(l,p,0), gp(l,p,1), gp(l,p,2), gp(l,p,3), gp(l,p,4), gp(l,p,5), gq(n,0,0), gq(n,0,1), gq(n,0,2), gq(n,0,3), gq(n,0,4), gq(n,0,5), gq(l,p,0), gq(l,p,1), gq(l,p,2), gq(l,p,3), gq(l,p,4), gq(l,p,5), x, w00, w01, w02, w10, w11, w12, w20, w21, w22) for p in range(24))
def smalls(n: Nat, l: Nat, s: Nat) -> Real:
    w00 = wt(n,l,s,0,0)
    w01 = wt(n,l,s,0,1)
    w02 = wt(n,l,s,0,2)
    x = s/32
    return sum(small(gp(n,0,0), gp(n,0,1), gp(n,0,2), gp(n,0,3), gp(n,0,4), gp(n,0,5), gp(l,p,0), gp(l,p,1), gp(l,p,2), gp(l,p,3), gp(l,p,4), gp(l,p,5), gq(l,p,0), gq(l,p,1), gq(l,p,2), gq(l,p,3), gq(l,p,4), gq(l,p,5), x, w00, w01, w02) for p in range(24))
assert all(psd(3, lambda i, j: ga(n,i) - 0.000001 if i == j else ga(n,i+j+2)) for n in range(NG()))
@table(NG())
def smallr(n: Nat) -> Real:
    return sum(smalls(n,n,s) for s in range(15)) + 2*sum(smalls(n,l,s) for l in range(n) for s in range(15))
assert show(sum(smallr(n) for n in range(NG()))) < 0
@table(NG())
def bigr(n: Nat) -> Real:
    return sum(bigs(n,n,s) for s in range(15)) + 2*sum(bigs(n,l,s) for l in range(n) for s in range(15))
assert show(sum(bigr(n) for n in range(NG()))) < 0
assert 40.17 <= EL() and EL() <= 40.2 and EU() <= 40.2 and 40.3 <= beta7() and beta7() <= 40.75
assert 40.178897931102000029 <= EL() and EU() <= 40.178897931164129887
```

The certificate's arrays, by value or by size: ql: 41 × 3; en: 560 × 3; zz = [1, 4, 10, 20, 35, 56, 84, 120, 165, 220, 286, 364, 455, 560]; ix: 14 × 14 × 14; YY: 14 × 560 × 560; tt: 8 × 3300 × 3; nb = [1894, 2936, 2936, 1856, 2936, 1856, 1856, 2971]; ell: 2971; NG = 462; ga: 462 × 6; gc: 462 × 8; beta7 = 40.725; EL = 40.178897931102; EU = 40.17889793116413.

The calls to `show` printed:

```text
[-8.215604056658589585663521e-22 +/- 6.88e-44]
[-3.728492824431717853427079e-19 +/- 2.52e-19]
```

## Proof

Comments that start with `-->` or `/->` are Lean's own output: what is new in the first goal and its hypotheses before the next tactic, apart from very long entries. In them, … is a subterm that hasn't changed since that goal or hypothesis was last shown.

```lean
section
open MeasureTheory Real Filter Topology
noncomputable section
namespace Q
section
variable {E F : Type} [NormedAddCommGroup E] [NormedSpace ℝ E] [FiniteDimensional ℝ E]
 [NormedAddCommGroup F] [NormedSpace ℝ F] [FiniteDimensional ℝ F] {f g p : E → ℝ}
def Rap (f : E → ℝ) := Continuous f ∧ ∃ C e : ℝ, 0 < e ∧ ∀ x, |f x| ≤ C * exp (-e*‖x‖^2)
lemma cg {α} {P : (α → ℝ) → Prop} {f g : α → ℝ} (h : P f) (e : ∀ x, g x = f x) : P g := by rwa [funext e]
lemma Rap.zero : Rap (fun _ : E => 0) := ⟨continuous_const,0,1,by simp⟩
lemma Rap.add (a : Rap f) (b : Rap g) : Rap (fun x => f x+g x) := by
  obtain ⟨a,C,e,he,h⟩ := a
  --> a : Continuous[PseudoMetricSpace.toUniformSpace.toTopologicalSpace, _] f;  C e : ℝ;  he : 0 < e
  --> h : ∀ (x : E), |f x| ≤ C * rexp (-e * ‖x‖ ^ 2)
  obtain ⟨b,C',e',he',h'⟩ := b
  --> b : Continuous[PseudoMetricSpace.toUniformSpace.toTopologicalSpace, _] g;  C' e' : ℝ;  he' : 0 < e'
  --> h' : ∀ (x : E), |g x| ≤ C' * rexp (-e' * ‖x‖ ^ 2)
  refine ⟨a.add b,|C|+|C'|,min e e',by positivity,fun x => (abs_add_le _ _).trans ?_⟩
  --> x : E  ⊢ |f x| + |g x| ≤ (|C| + |C'|) * rexp (-min e e' * ‖x‖ ^ 2)
  rw [add_mul]
  --> ⊢ |f x| + |g x| ≤ |C| * rexp (-min e e' * ‖x‖ ^ 2) + |C'| * rexp (-min e e' * ‖x‖ ^ 2)
  refine add_le_add ((h x).trans ?_) ((h' x).trans ?_) <;> gcongr <;> simp [le_abs_self]
lemma Rap.mule (a : Rap f) (b : Continuous g) (K k : ℝ) (hg : ∀ x, |g x| ≤ K*exp (k*‖x‖)) : Rap (fun x => g x*f x) := by
  obtain ⟨a,C,e,he,h⟩ := a
  --> a : Continuous[PseudoMetricSpace.toUniformSpace.toTopologicalSpace, _] f;  C e : ℝ;  he : 0 < e
  --> h : ∀ (x : E), |f x| ≤ C * rexp (-e * ‖x‖ ^ 2)
  refine ⟨b.mul a,|K*C| * exp (k^2/(2*e)),e/2,by positivity,fun x => ?_⟩
  --> x : E  ⊢ |(fun x => g x * f x) x| ≤ |K * C| * rexp (k ^ 2 / (2 * e)) * rexp (-(e / 2) * ‖x‖ ^ 2)
  rw [abs_mul]
  --> ⊢ |g x| * |f x| ≤ |K * C| * rexp (k ^ 2 / (2 * e)) * rexp (-(e / 2) * ‖x‖ ^ 2)
  refine (mul_le_mul (hg x) (h x) (abs_nonneg _) ((abs_nonneg _).trans (hg x))).trans ?_
  --> ⊢ K * rexp (k * ‖x‖) * (C * rexp (-e * ‖x‖ ^ 2)) ≤ |K * C| * rexp (k ^ 2 / (2 * e)) * rexp (-(e / 2) * ‖x‖ ^ 2)
  rw [mul_mul_mul_comm, mul_assoc |K*C|, ←exp_add, ←exp_add]
  --> ⊢ K * C * rexp (k * ‖x‖ + -e * ‖x‖ ^ 2) ≤ |K * C| * rexp (k ^ 2 / (2 * e) + -(e / 2) * ‖x‖ ^ 2)
  refine mul_le_mul (le_abs_self _) (exp_le_exp.2 ?_) (by positivity) (by positivity)
  --> ⊢ k * ‖x‖ + -e * ‖x‖ ^ 2 ≤ k ^ 2 / (2 * e) + -(e / 2) * ‖x‖ ^ 2
  have : k*‖x‖-e/2*‖x‖^2 ≤ k^2/(2*e) := by rw [le_div_iff₀ (by positivity)]; /-> ⊢ (k * ‖x‖ - e / 2 * ‖x‖ ^ 2) * (2 * e) ≤ k ^ 2 -/ nlinarith [sq_nonneg (k-e*‖x‖)]
  linarith
lemma Rap.mul (a : Rap f) (b : Rap g) : Rap (fun x => f x*g x) := by
  obtain ⟨a,C,e,he,h⟩ := a
  --> a : Continuous[PseudoMetricSpace.toUniformSpace.toTopologicalSpace, _] f;  C e : ℝ;  he : 0 < e
  --> h : ∀ (x : E), |f x| ≤ C * rexp (-e * ‖x‖ ^ 2)
  refine b.mule a |C| 0 fun x => (h x).trans ?_
  --> x : E  ⊢ C * rexp (-e * ‖x‖ ^ 2) ≤ |C| * rexp (0 * ‖x‖)
  refine mul_le_mul (le_abs_self _) (exp_le_exp.2 (by nlinarith [sq_nonneg ‖x‖])) (by positivity) (by positivity)
lemma Rap.sq (a : Rap f) : Rap (fun x => f x^2) := cg (a.mul a) fun _ => pow_two _
lemma Rap.ga {e : ℝ} (h : 0<e) : Rap (fun x : E => exp (-e*‖x‖^2)) := ⟨by fun_prop,1,e,h,by simp⟩
lemma Rap.ex {e : ℝ} (h : 0<e) (c : Continuous f) (b : ∀ x, f x ≤ -e*‖x‖^2) : Rap (fun x => exp (f x)) := ⟨by fun_prop,1,e,h,by simpa using b⟩
lemma Rap.cs (a : Continuous f) (b : HasCompactSupport f) : Rap f := by
  obtain ⟨C,h⟩ := (b.mul_right (f':=fun x => exp (‖x‖^2))).exists_bound_of_continuous (by fun_prop)
  --> C : ℝ;  h : ∀ (x : E), ‖(f * fun x => rexp (‖x‖ ^ 2)) x‖ ≤ C
  refine ⟨a,C,1,one_pos,fun x => ?_⟩
  --> x : E  ⊢ |f x| ≤ C * rexp (-1 * ‖x‖ ^ 2)
  simpa [exp_neg, le_mul_inv_iff₀ (exp_pos _)] using h x
lemma Rap.comp' (a : Rap f) {L : F → E} (c : Continuous L) (K : ℝ) (k : 0<K) (b : ∀ x, ‖x‖ ≤ K*‖L x‖) : Rap (fun x => f (L x)) := by
  obtain ⟨a,C,e,he,h⟩ := a
  --> a : Continuous[PseudoMetricSpace.toUniformSpace.toTopologicalSpace, _] f;  C e : ℝ;  he : 0 < e
  --> h : ∀ (x : E), |f x| ≤ C * rexp (-e * ‖x‖ ^ 2)
  refine ⟨a.comp c,|C|,e/K^2,by positivity,fun x => (h _).trans ?_⟩
  --> x : F  ⊢ C * rexp (-e * ‖L x‖ ^ 2) ≤ |C| * rexp (-(e / K ^ 2) * ‖x‖ ^ 2)
  refine mul_le_mul (le_abs_self _) (exp_le_exp.2 ?_) (by positivity) (by positivity)
  --> ⊢ -e * ‖L x‖ ^ 2 ≤ -(e / K ^ 2) * ‖x‖ ^ 2
  have : e/K^2*‖x‖^2 ≤ e/K^2*(K*‖L x‖)^2 := by gcongr; /-> ⊢ ‖x‖ ≤ K * ‖L x‖ -/ exact b x
  have : e/K^2*(K*‖L x‖)^2 = e*‖L x‖^2 := by field_simp
  linarith
lemma Rap.comp (a : Rap f) (L : F →ₗ[ℝ] E) (i : Function.Injective L) : Rap (fun x => f (L x)) := by
  obtain ⟨K,k,h⟩ := L.injective_iff_antilipschitz.1 i
  --> K : NNReal;  k : K > 0;  h : AntilipschitzWith K ⇑L
  exact a.comp' L.continuous_of_finiteDimensional K k (h.le_mul_norm (by simp))
lemma sumI {α ι : Type*} {P : (α → ℝ) → Prop} (z : P fun _ => 0) (a : ∀ {f g}, P f → P g → P fun x => f x+g x) {s : Finset ι} {f : ι → α → ℝ} (h : ∀ i ∈ s, P (f i)) : P fun x => ∑ i ∈ s, f i x :=
  cg (Finset.sum_induction f P (fun _ _ => a) z h) (by simp)
lemma Rap.sum {ι} {s : Finset ι} {f : ι → E → ℝ} (h : ∀ i ∈ s, Rap (f i)) : Rap fun x => ∑ i ∈ s, f i x := sumI .zero .add h
inductive Pol : (E → ℝ) → Prop
 | c (a : ℝ) : Pol fun _ => a
 | l (L : E →L[ℝ] ℝ) : Pol L
 | add {f g : E → ℝ} : Pol f → Pol g → Pol fun x => f x+g x
 | mul {f g : E → ℝ} : Pol f → Pol g → Pol fun x => f x*g x
lemma Pol.lin (h : IsLinearMap ℝ f) : Pol f := Pol.l (h.mk' f).toContinuousLinearMap
lemma Pol.neg (a : Pol f) : Pol fun x => -f x := cg ((Pol.c (-1)).mul a) (by simp)
lemma Pol.sub (a : Pol f) (b : Pol g) : Pol fun x => f x-g x := cg (a.add b.neg) fun _ => by ring
lemma Pol.div (a : Pol f) (c : ℝ) : Pol fun x => f x/c := a.mul (.c c⁻¹)
lemma Pol.pow (a : Pol f) (n : ℕ) : Pol fun x => f x^n := by
  induction n with
  --> ⊢ Pol fun x => f x ^ 0
  | zero => simpa using Pol.c 1
  --> h : Pol fun x => f x ^ n  ⊢ Pol fun x => f x ^ (n + 1)
  | succ n h => exact h.mul a
lemma Pol.sum {ι} {s : Finset ι} {f : ι → E → ℝ} (h : ∀ i, Pol (f i)) : Pol fun x => ∑ i ∈ s, f i x := sumI (.c 0) .add fun i _ => h i
macro "pol" : tactic => `(tactic| repeat' first | (with_reducible first | assumption | exact Pol.c _ | apply Pol.add | apply Pol.sub | apply Pol.mul | apply Pol.neg | apply Pol.div | apply Pol.pow | refine Pol.sum fun _ => ?_) | exact Pol.lin ⟨fun _ _ => rfl, fun _ _ => rfl⟩)
lemma Pol.comp (a : Pol f) (L : F →L[ℝ] E) : Pol fun x => f (L x) := by
  induction a with
  --> a : ℝ  ⊢ Pol fun x => (fun x => a) (L x)
  | c a => exact .c a
  --> M : E →L[ℝ] ℝ  ⊢ Pol fun x => M (L x)
  | l M => exact .l (M.comp L)
  --> a✝¹ : Pol f✝;  a✝ : Pol g✝;  a : Pol fun x => f✝ (L x);  b : Pol fun x => g✝ (L x)
  --> ⊢ Pol fun x => (fun x => f✝ x + g✝ x) (L x)
  | add _ _ a b => exact a.add b
  --> a✝¹ : Pol f✝;  a✝ : Pol g✝;  a : Pol fun x => f✝ (L x);  b : Pol fun x => g✝ (L x)
  --> ⊢ Pol fun x => (fun x => f✝ x * g✝ x) (L x)
  | mul _ _ a b => exact a.mul b
abbrev Sm (f : E → ℝ) := ContDiff ℝ (⊤:ℕ∞) f
lemma Sm.d (a : Sm f) : Differentiable ℝ f := ContDiff.differentiable a (by simp)
lemma Pol.sm (a : Pol f) : Sm f := by
  induction a with
  --> a : ℝ  ⊢ Sm fun x => a
  | c a => exact contDiff_const
  --> L : E →L[ℝ] ℝ  ⊢ Sm ⇑L
  | l L => exact L.contDiff
  --> a✝¹ : Pol f✝;  a✝ : Pol g✝;  a : Sm f✝;  b : Sm g✝  ⊢ Sm fun x => f✝ x + g✝ x
  | add _ _ a b => exact a.add b
  --> a✝¹ : Pol f✝;  a✝ : Pol g✝;  a : Sm f✝;  b : Sm g✝  ⊢ Sm fun x => f✝ x * g✝ x
  | mul _ _ a b => exact a.mul b
lemma Rap.c (a : Rap f) (c : ℝ) : Rap fun x => c*f x := a.mule continuous_const |c| 0 (by simp)
lemma Rap.pol (a : Rap f) (b : Pol p) : Rap fun x => p x*f x := by
  induction b generalizing f with
  --> c : ℝ  ⊢ Rap fun x => (fun x => c) x * f x
  | c c => exact a.c c
  --> L : E →L[ℝ] ℝ  ⊢ Rap fun x => L x * f x
  | l L => exact a.mule L.continuous ‖L‖ 1 fun x => (L.le_opNorm x).trans (by gcongr; /-> x : E  ⊢ ‖x‖ ≤ rexp (1 * ‖x‖) -/ linarith [add_one_le_exp (1*‖x‖)])
  --> a✝¹ : Pol f✝;  a✝ : Pol g✝;  h : ∀ {f : E → ℝ}, Rap f → Rap fun x => f✝ x * f x
  --> k : ∀ {f : E → ℝ}, Rap f → Rap fun x => g✝ x * f x  ⊢ Rap fun x => (fun x => f✝ x + g✝ x) x * f x
  | add _ _ h k => exact cg ((h a).add (k a)) fun _ => by ring
  --> a✝¹ : Pol f✝;  a✝ : Pol g✝;  h : ∀ {f : E → ℝ}, Rap f → Rap fun x => f✝ x * f x
  --> k : ∀ {f : E → ℝ}, Rap f → Rap fun x => g✝ x * f x  ⊢ Rap fun x => (fun x => f✝ x * g✝ x) x * f x
  | mul _ _ h k => exact cg (h (k a)) fun _ => by ring
def D (v : E) (f : E → ℝ) (x : E) := fderiv ℝ f x v
lemma Sm.line (a : Sm f) (v x : E) (t : ℝ) : HasDerivAt (fun t : ℝ => f (x+t•v)) (D v f (x+t•v)) t := by
  have := (a.d _).hasFDerivAt.comp_hasDerivAt t (((hasDerivAt_id' t).smul_const v).const_add x)
  --> this : HasDerivAt (f ∘ fun x_1 => x + x_1 • v) ((fderiv ℝ f (x + t • v)) (1 • v)) t
  rw [one_smul] at this; /-> this : HasDerivAt (f ∘ fun x_1 => x + x_1 • v) ((fderiv ℝ f (x + t • v)) v) t -/ exact this
lemma Sm.eq (a : Sm f) {v x : E} {d} (h : HasDerivAt (fun t : ℝ => f (x+t•v)) d 0) : D v f x = d := by simpa using (a.line v x 0).unique h
lemma D_add (a : Sm f) (b : Sm g) (v) : D v (fun x => f x+g x) = fun x => D v f x+D v g x := by
  ext x; /-> x : E  ⊢ D v (fun x => f x + g x) x = D v f x + D v g x -/ simp [D,fderiv_fun_add (a.d x) (b.d x)]
lemma D_mul (a : Sm f) (b : Sm g) (v) : D v (fun x => f x*g x) = fun x => f x*D v g x+g x*D v f x := by
  ext x; /-> x : E  ⊢ D v (fun x => f x * g x) x = f x * D v g x + g x * D v f x -/ simp [D,fderiv_fun_mul (a.d x) (b.d x)]
lemma D_c (c : ℝ) (v : E) : D v (fun _ => c) = fun _ => 0 := by ext; simp [D]
lemma D_cm (a : Sm f) (c : ℝ) (v) : D v (fun x => c*f x) = fun x => c*D v f x := by simp [D_mul contDiff_const a,D_c]
lemma D_l (L : E →L[ℝ] ℝ) (v) : D v L = fun _ => L v := by ext; /-> ⊢ D v (⇑L) x✝ = L v -/ simp [D]
lemma D_exp (a : Sm f) (v) : D v (fun x => exp (f x)) = fun x => exp (f x)*D v f x := by
  ext x; /-> x : E  ⊢ D v (fun x => rexp (f x)) x = rexp (f x) * D v f x -/ simp [D,fderiv_exp (a.d x)]
lemma Sm.cl (a : Sm f) (L : F →ₗ[ℝ] E) : Sm fun x => f (L x) := ContDiff.comp a L.toContinuousLinearMap.contDiff
lemma D_comp (a : Sm f) (L : F →ₗ[ℝ] E) (v x) : D v (fun x => f (L x)) x = D (L v) f (L x) :=
  (a.cl L).eq (by simpa using a.line (L v) (L x) 0)
lemma Pol.der (a : Pol f) (v) : Pol (D v f) := by
  induction a with
  --> a : ℝ  ⊢ Pol (D v fun x => a)
  | c a => rw [D_c]; /-> ⊢ Pol fun x => 0 -/ exact .c 0
  --> L : E →L[ℝ] ℝ  ⊢ Pol (D v ⇑L)
  | l L => rw [D_l]; /-> ⊢ Pol fun x => L v -/ exact .c _
  --> a : Pol f✝;  b : Pol g✝;  h : Pol (D v f✝);  k : Pol (D v g✝)  ⊢ Pol (D v fun x => f✝ x + g✝ x)
  | add a b h k => rw [D_add a.sm b.sm]; /-> ⊢ Pol fun x => D v f✝ x + D v g✝ x -/ exact h.add k
  --> a : Pol f✝;  b : Pol g✝;  h : Pol (D v f✝);  k : Pol (D v g✝)  ⊢ Pol (D v fun x => f✝ x * g✝ x)
  | mul a b h k => rw [D_mul a.sm b.sm]; /-> ⊢ Pol fun x => f✝ x * D v g✝ x + g✝ x * D v f✝ x -/ exact (a.mul k).add (b.mul h)
structure Good (f : E → ℝ) : Prop where
  sm : Sm f
  r : Rap f
  d : ∀ v, Rap (D v f)
lemma Good.add (a : Good f) (b : Good g) : Good fun x => f x+g x :=
  ⟨a.sm.add b.sm,a.r.add b.r,fun v => by rw [D_add a.sm b.sm]; /-> ⊢ Rap fun x => D v f x + D v g x -/ exact (a.d v).add (b.d v)⟩
lemma Good.pol (a : Good f) (b : Pol p) : Good fun x => p x*f x :=
  ⟨b.sm.mul a.sm,a.r.pol b,fun v => by rw [D_mul b.sm a.sm]; /-> ⊢ Rap fun x => p x * D v f x + f x * D v p x -/ exact cg (((a.d v).pol b).add (a.r.pol (b.der v))) fun _ => by ring⟩
lemma Good.c (a : Good f) (c : ℝ) : Good fun x => c*f x := a.pol (.c c)
lemma Good.cs (a : Sm f) (b : HasCompactSupport f) : Good f :=
  ⟨a,.cs a.continuous b,fun v => .cs ((a.continuous_fderiv (by simp)).clm_apply continuous_const) (b.fderiv_apply ℝ v)⟩
lemma Good.zero : Good fun _ : E => 0 := .cs contDiff_const HasCompactSupport.zero
lemma Good.comp (a : Good f) (L : F →ₗ[ℝ] E) (i : Function.Injective L) : Good fun x => f (L x) :=
  ⟨a.sm.cl L,a.r.comp L i,fun v => cg ((a.d (L v)).comp L i) (D_comp a.sm L v)⟩
lemma Good.ex (a : Pol p) (b : Rap fun x => exp (p x)) : Good fun x => exp (p x) :=
  ⟨a.sm.exp,b,fun v => by rw [D_exp a.sm]; /-> ⊢ Rap fun x => rexp (p x) * D v p x -/ exact cg (b.pol (a.der v)) fun _ => by ring⟩
lemma Good.sum {ι} {s : Finset ι} {f : ι → E → ℝ} (h : ∀ i ∈ s, Good (f i)) : Good fun x => ∑ i ∈ s, f i x := sumI .zero .add h
lemma ic {α} [MeasurableSpace α] {μ : Measure α} {f g : α → ℝ} (h : ∀ x, f x = g x) : ∫ x, f x ∂μ = ∫ x, g x ∂μ := by rw [funext h]
def HI {α} [MeasureSpace α] (f : α → ℝ) (a : ℝ) := Integrable f ∧ ∫ x, f x = a
section
variable {α : Type} [MeasureSpace α] {f g : α → ℝ} {a b : ℝ}
lemma hi (h : Integrable f) : HI f (∫ x, f x) := ⟨h,rfl⟩
lemma HI.add (h : HI f a) (k : HI g b) : HI (fun x => f x+g x) (a+b) := ⟨h.1.add k.1,by rw [integral_add h.1 k.1,h.2,k.2]⟩
lemma HI.c (h : HI f a) (c : ℝ) : HI (fun x => c*f x) (c*a) := ⟨h.1.const_mul c,by rw [integral_const_mul,h.2]⟩
lemma HI.sum {ι} {s : Finset ι} {f : ι → α → ℝ} {a : ι → ℝ} (h : ∀ i ∈ s, HI (f i) (a i)) : HI (fun x => ∑ i ∈ s, f i x) (∑ i ∈ s, a i) := …  -- left out, as it's much like another proof
lemma HI.to (h : HI f a) (e : ∀ x, g x = f x) (k : b = a) : HI g b := by rwa [funext e,k]
lemma HI.eq (h : HI f a) (e : ∀ x, g x = f x) : ∫ x, g x = a := (h.to e rfl).2
lemma HI.pos (h : HI f a) (e : ∀ x, 0 ≤ f x) : 0 ≤ a := h.2 ▸ integral_nonneg e
lemma icg (h : Integrable f) (e : ∀ x, g x = f x) : Integrable g := by rwa [funext e]
end
variable [MeasureSpace E] [BorelSpace E] [(volume : Measure E).IsAddHaarMeasure]
lemma Rap.i (a : Rap f) : Integrable f := by
  obtain ⟨n,hn⟩ := exists_nat_gt (Module.finrank ℝ E : ℝ)
  --> n : ℕ;  hn : ↑(Module.finrank ℝ E) < ↑n
  obtain ⟨_,C,e,he,h⟩ := a.mule (g:=fun x => exp (n*‖x‖)) (by fun_prop) 1 n (by simp)
  --> left✝ : Continuous[PseudoMetricSpace.toUniformSpace.toTopologicalSpace, _] fun x => rexp (↑n * ‖x‖) * f x
  --> C e : ℝ;  he : 0 < e;  h : ∀ (x : E), |(fun x => rexp (↑n * ‖x‖) * f x) x| ≤ C * rexp (-e * ‖x‖ ^ 2)
  refine ((integrable_one_add_norm hn).const_mul |C|).mono' a.1.aestronglyMeasurable (.of_forall fun x => ?_)
  --> x : E  ⊢ ‖f x‖ ≤ |C| * (1 + ‖x‖) ^ (-↑n)
  rw [rpow_neg (by positivity),le_mul_inv_iff₀' (by positivity),rpow_natCast]
  --> ⊢ (1 + ‖x‖) ^ n * ‖f x‖ ≤ |C|
  refine le_trans ?_ ((h x).trans ?_)
  --> ⊢ (1 + ‖x‖) ^ n * ‖f x‖ ≤ |(fun x => rexp (↑n * ‖x‖) * f x) x|
  · rw [abs_mul,abs_exp,exp_nat_mul,norm_eq_abs]; gcongr; /-> ⊢ 1 + ‖x‖ ≤ rexp ‖x‖ -/ linarith [add_one_le_exp ‖x‖]
  --> ⊢ C * rexp (-e * ‖x‖ ^ 2) ≤ |C|
  · exact (mul_le_mul (le_abs_self C) (exp_le_one_iff.2 (by nlinarith [sq_nonneg ‖x‖])) (by positivity) (by positivity)).trans (by simp)
lemma Rap.h (a : Rap f) : HI f (∫ x, f x) := hi a.i
lemma Rap.l2 (a : Rap f) : MemLp f 2 := (memLp_two_iff_integrable_sq a.1.aestronglyMeasurable).2 a.sq.i
lemma ibp (a : Good f) (b : Good g) (v) : HI (fun x => f x*D v g x+D v f x*g x) 0 := by
  refine ((a.r.mul (b.d v)).h.add ((a.d v).mul b.r).h).to (fun _ => rfl) ?_
  --> ⊢ 0 = (∫ (x : E), f x * D v g x) + ∫ (x : E), D v f x * g x
  have := integral_mul_fderiv_eq_neg_fderiv_mul_of_integrable ((a.d v).mul b.r).i (a.r.mul (b.d v)).i (a.r.mul b.r).i (fun x _ => a.sm.d x) (fun x _ => b.sm.d x)
  --> this : ∫ (x : E), f x * (fderiv ℝ g x) v = -∫ (x : E), (fderiv ℝ f x) v * g x
  unfold D; /-> ⊢ 0 = (∫ (x : E), f x * (fderiv ℝ g x) v) + ∫ (x : E), (fderiv ℝ f x) v * g x -/ linarith
lemma vir (a : Good f) (L : E → ℝ) (l : IsLinearMap ℝ L) (v) (h : L v = 1) : HI (fun x => 2*L x*f x*D v f x+f x^2) 0 := by
  refine (ibp a (a.pol (.lin l)) v).to (fun x => ?_) rfl
  --> x : E  ⊢ 2 * L x * f x * D v f x + f x ^ 2 = f x * D v (fun x => L x * f x) x + D v f x * (L x * f x)
  have : D v L = fun _ => L v := D_l (l.mk' L).toContinuousLinearMap v
  --> this : D v L = fun x => L v
  rw [D_mul (Pol.lin l).sm a.sm,this,h]; /-> ⊢ 2 * L x * f x * D v f x + f x ^ 2 = f x * (fun x => L x * D v f x + f x * (fun x => 1) x) x + D v f x * (L x * f x) -/ ring
lemma chv (L : E →ₗ[ℝ] E) (h : L.det ≠ 0) (f : E → ℝ) : ∫ x, f (L x) = |L.det⁻¹| * ∫ x, f x := by
  have m : MeasurableEmbedding L := (L.equivOfDetNeZero h).toContinuousLinearEquiv.toHomeomorph.measurableEmbedding
  rw [←m.integral_map,Measure.map_linearMap_addHaar_eq_smul_addHaar _ h,integral_smul_measure,ENNReal.toReal_ofReal (abs_nonneg _)]; /-> ⊢ |(LinearMap.det L)⁻¹| • ∫ (x : E), f x = |(LinearMap.det L)⁻¹| * ∫ (x : E), f x -/ rfl
lemma chi (L : E →ₗ[ℝ] E) (h : ∀ x, L (L x) = x) (f : E → ℝ) : ∫ x, f (L x) = ∫ x, f x := by
  have : L.det*L.det = 1 := by rw [←map_mul,show L*L=1 from LinearMap.ext h,map_one]
  rcases mul_self_eq_one_iff.1 this with k|k <;> rw [chv] <;> simp [k]
def Wt (U : E → ℝ) := ∀ f, Rap f → Integrable fun x => U x*f x
lemma Pol.wt (a : Pol p) : Wt p := fun _ h => (h.pol a).i
lemma Wt.add (a : Wt f) (b : Wt g) : Wt fun x => f x+g x := fun _ h => icg ((a _ h).fun_add (b _ h)) fun _ => by ring
lemma Wt.pol (a : Wt f) (b : Pol g) : Wt fun x => g x*f x := fun _ h => icg (a _ (h.pol b)) fun _ => by ring
lemma Wt.sum {ι} {s : Finset ι} {f : ι → E → ℝ} (h : ∀ i, Wt (f i)) : Wt fun x => ∑ i ∈ s, f i x := sumI (Pol.c 0).wt .add fun i _ => h i
lemma Wt.comp (a : Wt f) (L : E →ₗ[ℝ] E) (h : L.det ≠ 0) : Wt fun x => f (L x) := by
  intro g r
  --> g : E → ℝ;  r : Rap g  ⊢ Integrable (fun x => (fun x => f (L x)) x * g x) volume
  let e := L.equivOfDetNeZero h
  have := (a _ (r.comp e.symm.toLinearMap e.symm.injective)).smul_measure (c:=ENNReal.ofReal |L.det⁻¹|) ENNReal.ofReal_ne_top
  --> this : Integrable (fun x => f x * g (↑e.symm x)) (ENNReal.ofReal |(LinearMap.det L)⁻¹| • volume)
  rw [←Measure.map_linearMap_addHaar_eq_smul_addHaar _ h] at this
  --> this : Integrable (fun x => f x * g (↑e.symm x)) (Measure.map (⇑L) volume)
  exact icg (this.comp_measurable L.continuous_of_finiteDimensional.measurable) fun x => congrArg (fun y => f (L x)*g y) (e.symm_apply_apply x).symm
lemma Wt.mk (m : Measurable f) (h : ∀ e : ℝ, 0<e → Integrable fun x => f x*exp (-e*‖x‖^2)) : Wt f := by
  rintro g ⟨c,C,e,he,b⟩
  --> g : E → ℝ;  c : Continuous[PseudoMetricSpace.toUniformSpace.toTopologicalSpace, _] g;  C e : ℝ
  --> he : 0 < e;  b : ∀ (x : E), |g x| ≤ C * rexp (-e * ‖x‖ ^ 2)  ⊢ Integrable (fun x => f x * g x) volume
  refine ((h e he).norm.const_mul C).mono' (m.mul c.measurable).aestronglyMeasurable (.of_forall fun x => ?_)
  --> x : E  ⊢ ‖f x * g x‖ ≤ C * ‖f x * rexp (-e * ‖x‖ ^ 2)‖
  simp only [norm_mul,norm_eq_abs,abs_exp]
  --> ⊢ |f x| * |g x| ≤ C * (|f x| * rexp (-e * ‖x‖ ^ 2))
  nlinarith [b x,abs_nonneg (f x)]
lemma cf0 (i : Integrable f) (h : ∀ L : E →L[ℝ] ℝ, ∫ x, f x • Complex.exp (L x*Complex.I) = 0) : f =ᵐ[volume] 0 := by
  have := isFiniteMeasure_withDensity_ofReal i.2
  --> this : IsFiniteMeasure (volume.withDensity fun x => ENNReal.ofReal (f x))
  have j : Integrable fun x => -f x := i.neg
  have := isFiniteMeasure_withDensity_ofReal j.2
  --> this : IsFiniteMeasure (volume.withDensity fun x => ENNReal.ofReal (-f x))
  have e : volume.withDensity (fun x => .ofReal (f x)) = volume.withDensity (fun x => .ofReal (-f x)) := by
    apply Measure.ext_of_charFunDual; ext L
    --> L : StrongDual ℝ E
    --> ⊢ charFunDual … L = charFunDual (volume.withDensity fun x => ENNReal.ofReal (-f x)) L
    have k {g : E → ℝ} (i : Integrable g) : Integrable fun x => max (g x) 0 • Complex.exp (L x*Complex.I) :=
      i.pos_part.smul_bdd (f:=fun x => Complex.exp (L x*Complex.I)) 1 (Continuous.aestronglyMeasurable (by fun_prop)) (by simp)
    rw [charFunDual_apply,charFunDual_apply,integral_withDensity_eq_integral_toReal_smul₀ i.aemeasurable.ennreal_ofReal (by simp),integral_withDensity_eq_integral_toReal_smul₀ j.aemeasurable.ennreal_ofReal (by simp),←sub_eq_zero]
    --> ⊢ (∫ (x : E), (ENNReal.ofReal (f x)).toReal • Complex.exp (↑(L x) * Complex.I)) - ∫ (x : E), (ENNReal.ofReal (-f x)).toReal • Complex.exp (↑(L x) * Complex.I) = 0
    simp only [ENNReal.toReal_ofReal']
    --> ⊢ (∫ (x : E), max (f x) 0 • Complex.exp (↑(L x) * Complex.I)) - ∫ (x : E), max (-f x) 0 • Complex.exp (↑(L x) * Complex.I) = 0
    rw [←integral_sub (k i) (k j)]
    --> ⊢ ∫ (a : E), max (f a) 0 • Complex.exp (↑(L a) * Complex.I) - max (-f a) 0 • Complex.exp (↑(L a) * Complex.I) = 0
    simpa only [←sub_smul,max_zero_sub_max_neg_zero_eq_self] using h L
  filter_upwards [(withDensity_eq_iff_of_sigmaFinite i.aemeasurable.ennreal_ofReal j.aemeasurable.ennreal_ofReal).1 e] with x k
  --> x : E;  k : ENNReal.ofReal (f x) = ENNReal.ofReal (-f x)  ⊢ f x = 0 x
  have := congrArg ENNReal.toReal k
  --> this : (ENNReal.ofReal (f x)).toReal = (ENNReal.ofReal (-f x)).toReal
  simp only [ENNReal.toReal_ofReal'] at this
  --> this : max (f x) 0 = max (-f x) 0
  have k := max_zero_sub_max_neg_zero_eq_self (f x)
  --> k : max (f x) 0 - max (-f x) 0 = f x
  show f x = 0; linarith
lemma compl (m : MemLp f 2) (r : Rap g) (h : ∀ (L : E →L[ℝ] ℝ) (n : ℕ), ∫ x, f x*(L x^n*g x) = 0) : (fun x => f x*g x) =ᵐ[volume] 0 := by
  refine cf0 (m.integrable_mul r.l2) fun L => ?_
  --> L : E →L[ℝ] ℝ  ⊢ ∫ (x : E), (f x * g x) • Complex.exp (↑(L x) * Complex.I) = 0
  have s (x : E) : HasSum (fun n : ℕ => |f x*g x| * (|L x|^n/n.factorial)) (|f x*g x| * exp |L x|) := by
    rw [Real.exp_eq_exp_ℝ]; have := (NormedSpace.expSeries_div_hasSum_exp |L x|).mul_left |f x*g x|; /-> this : HasSum (fun i => |f x * g x| * (|L x| ^ i / ↑i.factorial)) (|f x * g x| * NormedSpace.exp |L x|)  ⊢ HasSum (fun n => |f x * g x| * (|L x| ^ n / ↑n.factorial)) (|f x * g x| * NormedSpace.exp |L x|) -/ exact this
  have := hasSum_integral_of_dominated_convergence (μ:=volume) (F:=fun (n : ℕ) x => (f x*(L x^n*g x)) • (Complex.I^n/n.factorial)) (f:=fun x => (f x*g x) • Complex.exp (L x*Complex.I)) (fun n x => |f x*g x| * (|L x|^n/n.factorial))
    (fun n => (m.1.mul (r.pol ((Pol.l L).pow n)).l2.1).smul_const _) (fun n => .of_forall fun x => by simp; apply le_of_eq; ring) (.of_forall fun x => (s x).summable) ?_ (.of_forall fun x => ?_)
  --> this : HasSum (fun n => ∫ (a : E), (f a * (L a ^ n * g a)) • (Complex.I ^ n / ↑n.factorial)) (∫ (a : E), (f a * g a) • Complex.exp (↑(L a) * Complex.I))
  · simp only [integral_smul_const,h,zero_smul] at this
    --> this : HasSum (fun n => 0) (∫ (a : E), (f a * g a) • Complex.exp (↑(L a) * Complex.I))
    exact this.unique hasSum_zero
  --> ⊢ Integrable (fun a => ∑' (n : ℕ), |f a * g a| * (|L a| ^ n / ↑n.factorial)) volume
  · refine icg (m.integrable_mul (r.mule (g:=fun x => exp |L x|) (by fun_prop) 1 ‖L‖ fun x => by simpa using L.le_opNorm x).l2).abs fun x => ?_
    --> x : E  ⊢ ∑' (n : ℕ), |f x * g x| * (|L x| ^ n / ↑n.factorial) = |(f * fun x => rexp |L x| * g x) x|
    rw [(s x).tsum_eq]; simp; /-> ⊢ |f x| * |g x| * rexp |L x| = |f x| * (rexp |L x| * |g x|) -/ ring
  --> x : E
  --> ⊢ HasSum (fun n => (f x * (L x ^ n * g x)) • (Complex.I ^ n / ↑n.factorial)) ((f x * g x) • Complex.exp (↑(L x) * Complex.I))
  · rw [Complex.exp_eq_exp_ℂ]
    --> ⊢ HasSum … ((f x * g x) • NormedSpace.exp (↑(L x) * Complex.I))
    refine ((NormedSpace.expSeries_div_hasSum_exp (L x*Complex.I)).const_smul (f x*g x)).congr_fun fun n => ?_
    --> n : ℕ  ⊢ … = (f x * g x) • ((↑(L x) * Complex.I) ^ n / ↑n.factorial)
    simp; /-> ⊢ ↑(f x) * (↑(L x) ^ n * ↑(g x)) * (Complex.I ^ n / ↑n.factorial) = ↑(f x) * ↑(g x) * … -/ ring
lemma pars {ι} [DecidableEq ι] (H : ι → E → ℝ) (w : ι → ℝ) (w0 : ∀ i, 0<w i) (r : ∀ i, Rap (H i)) (o : ∀ i j, ∫ x, H i x*H j x = if i=j then w i else 0)
    (c : ∀ f : E → ℝ, MemLp f 2 → (∀ i, ∫ x, f x*H i x = 0) → f =ᵐ[volume] 0) (a : Rap f) : HasSum (fun i => (∫ x, f x*H i x)^2/w i) (∫ x, f x^2) := by
  have k (u : Lp ℝ 2 (volume : Measure E)) {g} (b : Rap g) : inner ℝ u (b.l2.toLp g) = ∫ x, u x*g x := by
    rw [L2.inner_def]; apply integral_congr_ae; filter_upwards [b.l2.coeFn_toLp] with x h; /-> x : E;  h : ↑↑(MemLp.toLp g ⋯) x = g x  ⊢ inner ℝ (↑↑u x) (↑↑(MemLp.toLp g ⋯) x) = ↑↑u x * g x -/ simp [h,mul_comm]
  have l {f g : E → ℝ} (a : Rap f) (b : Rap g) : inner ℝ (a.l2.toLp f) (b.l2.toLp g) = ∫ x, f x*g x := by
    rw [k _ b]; apply integral_congr_ae; filter_upwards [a.l2.coeFn_toLp] with x h; /-> x : E;  h : ↑↑(MemLp.toLp f ⋯) x = f x  ⊢ ↑↑(MemLp.toLp f ⋯) x * g x = f x * g x -/ simp [h]
  let v i := (√(w i))⁻¹ • (r i).l2.toLp (H i)
  have z i := (sqrt_pos.2 (w0 i)).ne'
  --> z : ∀ (i : ι), √(w i) ≠ 0
  have on : Orthonormal ℝ v := by
    rw [orthonormal_iff_ite]; intro i j
    --> i j : ι  ⊢ inner ℝ (v i) (v j) = if i = j then 1 else 0
    simp only [v,real_inner_smul_left,real_inner_smul_right,l (r i) (r j),o]
    --> ⊢ (√(w j))⁻¹ * ((√(w i))⁻¹ * if i = j then w i else 0) = if i = j then 1 else 0
    split_ifs with h
    --> h : i = j  ⊢ (√(w j))⁻¹ * ((√(w i))⁻¹ * w i) = 1
    · subst h; have := z i; field_simp; /-> this : √(w i) ≠ 0  ⊢ w i = √(w i) ^ 2 -/ rw [sq_sqrt (w0 i).le]
    --> h : ¬i = j  ⊢ (√(w j))⁻¹ * ((√(w i))⁻¹ * 0) = 0
    · simp
  have := (HilbertBasis.mkOfOrthogonalEqBot on (by
    --> ⊢ (Submodule.span ℝ (Set.range v))ᗮ = ⊥
    rw [Submodule.eq_bot_iff]; intro u h
    --> u : ↥(Lp ℝ 2 volume);  h : u ∈ (Submodule.span ℝ (Set.range v))ᗮ  ⊢ u = 0
    refine Lp.eq_zero_iff_ae_eq_zero.2 (c _ (Lp.memLp u) fun i => ?_)
    --> i : ι  ⊢ ∫ (x : E), ↑↑u x * H i x = 0
    have := (Submodule.mem_orthogonal' _ _).1 h (v i) (Submodule.subset_span ⟨i,rfl⟩)
    --> this : inner ℝ u (v i) = 0
    simpa [v,real_inner_smul_right,k u (r i),z] using this)).hasSum_inner_mul_inner (a.l2.toLp f) (a.l2.toLp f)
  --> this : HasSum (fun i => inner ℝ (MemLp.toLp f ⋯) ((HilbertBasis.mkOfOrthogonalEqBot on ⋯) i) * inner ℝ ((HilbertBasis.mkOfOrthogonalEqBot on ⋯) i) (MemLp.toLp f ⋯)) (inner ℝ (MemLp.toLp f ⋯) (MemLp.toLp f ⋯))
  simp only [HilbertBasis.coe_mkOfOrthogonalEqBot,l a a,←pow_two] at this
  --> this : HasSum (fun i => inner ℝ (MemLp.toLp f ⋯) (v i) * inner ℝ (v i) (MemLp.toLp f ⋯)) (∫ (x : E), f x ^ 2)
  refine this.congr_fun fun i => ?_
  --> i : ι
  --> ⊢ (∫ (x : E), f x * H i x) ^ 2 / w i = inner ℝ (MemLp.toLp f ⋯) (v i) * inner ℝ (v i) (MemLp.toLp f ⋯)
  rw [real_inner_comm _ (v i),←pow_two]
  --> ⊢ (∫ (x : E), f x * H i x) ^ 2 / w i = inner ℝ (MemLp.toLp f ⋯) (v i) ^ 2
  simp only [v,real_inner_smul_right,l a (r i),mul_pow,inv_pow,sq_sqrt (w0 i).le]; /-> ⊢ (∫ (x : E), f x * H i x) ^ 2 / w i = (w i)⁻¹ * (∫ (x : E), f x * H i x) ^ 2 -/ ring
end
end Q
end
end
section
open MeasureTheory Real Filter Topology Finset Numerics
noncomputable section
namespace Q
set_option maxHeartbeats 1000000
abbrev V := Fin 3 → ℝ
abbrev X := Fin 3 → V
instance : (volume : Measure X).IsAddHaarMeasure := by
  have : (volume : Measure V).IsAddHaarMeasure := inferInstance
  exact Measure.pi.isAddHaarMeasure (fun _ : Fin 3 => (volume : Measure V))
def ee (i k : Fin 3) : X := fun a b => if a=i ∧ b=k then 1 else 0
def n2 (u : V) := u 0^2+u 1^2+u 2^2
def rho (x : X) := n2 (x 0)+n2 (x 1)+n2 (x 2)
lemma n2p (u) : 0 ≤ n2 u := by unfold n2; positivity
lemma nle {ι F : Type} [Fintype ι] [NormedAddCommGroup F] (x : ι → F) : ‖x‖^2 ≤ ∑ i, ‖x i‖^2 := by
  rw [←le_sqrt (by positivity) (by positivity),pi_norm_le_iff_of_nonneg (by positivity)]
  exact fun i => le_sqrt_of_sq_le (single_le_sum (f:=fun i => ‖x i‖^2) (fun _ _ => by positivity) (mem_univ i))
lemma n2n (u : V) : ‖u‖^2 ≤ n2 u := by simpa [Fin.sum_univ_three,n2] using nle u
lemma rhon (x : X) : ‖x‖^2 ≤ rho x := by
  have := nle x; rw [Fin.sum_univ_three] at this; unfold rho; /-> this : ‖x‖ ^ 2 ≤ ‖x 0‖ ^ 2 + ‖x 1‖ ^ 2 + ‖x 2‖ ^ 2  ⊢ ‖x‖ ^ 2 ≤ n2 (x 0) + n2 (x 1) + n2 (x 2) -/ linarith [n2n (x 0),n2n (x 1),n2n (x 2)]
lemma prho : Pol rho := by unfold rho n2; /-> ⊢ Pol fun x => x 0 0 ^ 2 + x 0 1 ^ 2 + x 0 2 ^ 2 + (x 1 0 ^ 2 + x 1 1 ^ 2 + x 1 2 ^ 2) + (x 2 0 ^ 2 + x 2 1 ^ 2 + x 2 2 ^ 2) -/ pol
def act (M : Matrix (Fin 3) (Fin 3) ℝ) : X →ₗ[ℝ] X where
  toFun x i k := M i 0*x 0 k+M i 1*x 1 k+M i 2*x 2 k
  map_add' _ _ := by ext; simp; /-> x✝¹ x✝ : Fin 3  ⊢ M x✝¹ 0 * (x✝³ 0 x✝ + x✝² 0 x✝) + M x✝¹ 1 * (x✝³ 1 x✝ + x✝² 1 x✝) + M x✝¹ 2 * (x✝³ 2 x✝ + x✝² 2 x✝) = M x✝¹ 0 * x✝³ 0 x✝ + M x✝¹ 1 * x✝³ 1 x✝ + M x✝¹ 2 * x✝³ 2 x✝ + (M x✝¹ 0 * x✝² 0 x✝ + M x✝¹ 1 * x✝² 1 x✝ + M x✝¹ 2 * x✝² 2 x✝) -/ ring
  map_smul' _ _ := by ext; simp; /-> x✝¹ x✝ : Fin 3  ⊢ M x✝¹ 0 * (x✝³ * x✝² 0 x✝) + M x✝¹ 1 * (x✝³ * x✝² 1 x✝) + M x✝¹ 2 * (x✝³ * x✝² 2 x✝) = x✝³ * (M x✝¹ 0 * x✝² 0 x✝ + M x✝¹ 1 * x✝² 1 x✝ + M x✝¹ 2 * x✝² 2 x✝) -/ ring
@[simp] lemma act_a (M x i k) : act M x i k = M i 0*x 0 k+M i 1*x 1 k+M i 2*x 2 k := rfl
lemma act_det (M) : (act M).det = M.det^3 := by
  let e : X ≃ₗ[ℝ] X := ⟨⟨⟨fun x i k => x k i,fun _ _ => rfl⟩,fun _ _ => rfl⟩,fun x i k => x k i,fun _ => rfl,fun _ => rfl⟩
  have : act M = e.toLinearMap ∘ₗ (LinearMap.pi fun i => (Matrix.toLin' M).comp (LinearMap.proj i)) ∘ₗ e.symm.toLinearMap := by
    refine LinearMap.ext fun x => ?_; ext i k; /-> x : X;  i k : Fin 3  ⊢ (act M) x i k = (↑e ∘ₗ (LinearMap.pi fun i => Matrix.toLin' M ∘ₗ LinearMap.proj i) ∘ₗ ↑e.symm) x i k -/ exact (Fin.sum_univ_three fun j => M i j*x j k).symm
  rw [this,LinearMap.det_conj,LinearMap.det_pi]; /-> ⊢ ∏ i, LinearMap.det (Matrix.toLin' M) = M.det ^ 3 -/ simp
def ws : Fin 6 → V := ![![1,1,0],![1,-1,0],![1,0,1],![1,0,-1],![0,1,1],![0,1,-1]]
def r2 (j : Fin 6) (x : X) := n2 fun k => ws j 0*x 0 k+ws j 1*x 1 k+ws j 2*x 2 k
lemma pr2 (j) : Pol (r2 j) := by unfold r2 n2; dsimp only; /-> ⊢ Pol fun x => (ws j 0 * x 0 0 + ws j 1 * x 1 0 + ws j 2 * x 2 0) ^ 2 + (ws j 0 * x 0 1 + ws j 1 * x 1 1 + ws j 2 * x 2 1) ^ 2 + (ws j 0 * x 0 2 + ws j 1 * x 1 2 + ws j 2 * x 2 2) ^ 2 -/ pol
lemma r2p (j x) : 0 ≤ r2 j x := n2p _
def ir (j) (x : X) := (√(r2 j x))⁻¹
lemma irp (j x) : 0 ≤ ir j x := by unfold ir; /-> ⊢ 0 ≤ (√(r2 j x))⁻¹ -/ positivity
lemma irm (j) : Measurable (ir j) := (pr2 j).sm.continuous.measurable.sqrt.inv
lemma r2m (j) : ∃ M, (act M).det ≠ 0 ∧ ∀ x, r2 j x = n2 (act M x 0) := by
  refine ⟨.of ![ws j,![0,0,1]+(if j.val<2 then 0 else ![0,0,0]),![1,2,0]],?_,fun _ => rfl⟩
  --> ⊢ LinearMap.det (act (Matrix.of ![ws j, ![0, 0, 1] + if ↑j < 2 then 0 else ![0, 0, 0], ![1, 2, 0]])) ≠ 0
  rw [act_det,Matrix.det_fin_three]; fin_cases j <;> simp [ws] <;> norm_num
lemma r2ae (j) : ∀ᵐ x : X, 0 < r2 j x := by
  have h : ∀ᵐ x : X, x ∉ LinearMap.ker ((LinearMap.proj 0 : V →ₗ[ℝ] ℝ) ∘ₗ LinearMap.proj 0 ∘ₗ act (.of fun _ => ws j)) := by
    refine measure_eq_zero_iff_ae_notMem.1 (Measure.addHaar_submodule _ _ fun h => ?_)
    --> h : (LinearMap.proj 0 ∘ₗ LinearMap.proj 0 ∘ₗ act (Matrix.of fun x => ws j)).ker = ⊤  ⊢ False
    have := Submodule.eq_top_iff'.1 h (fun i _ => ws j i)
    --> this : (fun i x => ws j i) ∈ (LinearMap.proj 0 ∘ₗ LinearMap.proj 0 ∘ₗ act (Matrix.of fun x => ws j)).ker
    fin_cases j <;> simp [ws] at this
  --> h : ∀ᵐ (x : X), x ∉ (LinearMap.proj 0 ∘ₗ LinearMap.proj 0 ∘ₗ act (Matrix.of fun x => ws j)).ker
  filter_upwards [h] with x h
  --> x : X;  h : x ∉ (LinearMap.proj 0 ∘ₗ LinearMap.proj 0 ∘ₗ act (Matrix.of fun x => ws j)).ker
  have : ws j 0*x 0 0+ws j 1*x 1 0+ws j 2*x 2 0 ≠ 0 := h
  unfold r2 n2; dsimp only; /-> ⊢ 0 < (ws j 0 * x 0 0 + ws j 1 * x 1 0 + ws j 2 * x 2 0) ^ 2 + (ws j 0 * x 0 1 + ws j 1 * x 1 1 + ws j 2 * x 2 1) ^ 2 + (ws j 0 * x 0 2 + ws j 1 * x 1 2 + ws j 2 * x 2 2) ^ 2 -/ positivity
lemma wt0 : Wt fun u : V => (n2 u)⁻¹ := by
  refine Wt.mk (by unfold n2; fun_prop) fun e he => ?_
  --> e : ℝ;  he : 0 < e  ⊢ Integrable (fun x => (n2 x)⁻¹ * rexp (-e * ‖x‖ ^ 2)) volume
  have : Integrable fun u : V => (‖u‖^2)⁻¹*exp (-e*‖u‖^2) := by
    refine (integrable_fun_norm_addHaar volume (f:=fun y => (y^2)⁻¹*exp (-e*y^2))).2 ?_
    --> ⊢ IntegrableOn (fun y => y ^ (Module.finrank ℝ V - 1) • ((y ^ 2)⁻¹ * rexp (-e * y ^ 2))) (Set.Ioi 0) volume
    refine (integrable_exp_neg_mul_sq he).integrableOn.congr_fun (fun y h => ?_) measurableSet_Ioi
    --> y : ℝ;  h : y ∈ Set.Ioi 0
    --> ⊢ (fun x => rexp (-e * x ^ 2)) y = y ^ (Module.finrank ℝ V - 1) • ((y ^ 2)⁻¹ * rexp (-e * y ^ 2))
    have : y ≠ 0 := ne_of_gt h
    simp [this]
  refine this.mono' (Measurable.aestronglyMeasurable (by unfold n2; fun_prop)) (.of_forall fun u => ?_)
  --> u : V  ⊢ ‖(n2 u)⁻¹ * rexp (-e * ‖u‖ ^ 2)‖ ≤ (‖u‖ ^ 2)⁻¹ * rexp (-e * ‖u‖ ^ 2)
  have := n2p u
  --> this : 0 ≤ n2 u
  rw [norm_of_nonneg (by positivity)]
  --> ⊢ (n2 u)⁻¹ * rexp (-e * ‖u‖ ^ 2) ≤ (‖u‖ ^ 2)⁻¹ * rexp (-e * ‖u‖ ^ 2)
  by_cases h : u=0
  --> h : u = 0
  · simp [h,n2]
  --> h : ¬u = 0
  gcongr; /-> ⊢ ‖u‖ ^ 2 ≤ n2 u -/ exact n2n u
lemma ir2 (j) : Wt fun x => ir j x^2 := by
  obtain ⟨M,d,h⟩ := r2m j
  --> M : Matrix (Fin 3) (Fin 3) ℝ;  d : LinearMap.det (act M) ≠ 0
  --> h : ∀ (x : X), r2 j x = n2 ((act M) x 0)
  have : Wt fun x : X => (n2 (x 0))⁻¹ := by
    refine Wt.mk (by unfold n2; fun_prop) fun e he => ?_
    --> e : ℝ;  he : 0 < e  ⊢ Integrable (fun x => (n2 (x 0))⁻¹ * rexp (-e * ‖x‖ ^ 2)) volume
    have g := Rap.ga (E:=V) (e:=e/3) (by positivity)
    --> g : Rap fun x => rexp (-(e / 3) * ‖x‖ ^ 2)
    have := Integrable.fintype_prod (μ:=fun _ => volume) (f:=fun (i : Fin 3) (u : V) => (if i=0 then (n2 u)⁻¹ else 1)*exp (-(e/3)*‖u‖^2)) (fun i => by split_ifs; /-> i : Fin 3;  h✝ : i = 0  ⊢ Integrable (fun u => (n2 u)⁻¹ * rexp (-(e / 3) * ‖u‖ ^ 2)) volume -/ exacts [wt0 _ g,(g.c 1).i])
    --> this : Integrable (fun x => ∏ i, (if i = 0 then (n2 (x i))⁻¹ else 1) * rexp (-(e / 3) * ‖x i‖ ^ 2)) (Measure.pi fun x => volume)
    refine this.mono' (Measurable.aestronglyMeasurable (by unfold n2; fun_prop)) (.of_forall fun u => ?_)
    --> u : Fin 3 → V
    --> ⊢ ‖(n2 (u 0))⁻¹ * rexp (-e * ‖u‖ ^ 2)‖ ≤ ∏ i, (if i = 0 then (n2 (u i))⁻¹ else 1) * rexp (-(e / 3) * ‖u i‖ ^ 2)
    have := n2p (u 0)
    --> this : 0 ≤ n2 (u 0)
    rw [norm_of_nonneg (by positivity),prod_mul_distrib,←exp_sum,Fin.sum_univ_three,prod_ite_eq',if_pos (mem_univ _)]
    --> ⊢ (n2 (u 0))⁻¹ * rexp (-e * ‖u‖ ^ 2) ≤ (n2 (u 0))⁻¹ * rexp (-(e / 3) * ‖u 0‖ ^ 2 + -(e / 3) * ‖u 1‖ ^ 2 + -(e / 3) * ‖u 2‖ ^ 2)
    have k i : e*‖u i‖^2 ≤ e*‖u‖^2 := by gcongr; /-> ⊢ ‖u i‖ ≤ ‖u‖ -/ exact norm_le_pi_norm u i
    gcongr; /-> ⊢ -e * ‖u‖ ^ 2 ≤ -(e / 3) * ‖u 0‖ ^ 2 + -(e / 3) * ‖u 1‖ ^ 2 + -(e / 3) * ‖u 2‖ ^ 2 -/ linarith [k 0,k 1,k 2]
  exact cg (this.comp _ d) fun x => by rw [ir,inv_pow,sq_sqrt (r2p j x),h]
lemma Wt.le {f g : X → ℝ} (a : Wt f) (m : Measurable g) (h : ∀ x, |g x| ≤ f x) : Wt g := fun k r =>
  (a k r).mono (m.mul r.1.measurable).aestronglyMeasurable (.of_forall fun x => by simp only [norm_mul]; gcongr; /-> ⊢ ‖g x‖ ≤ ‖f x‖ -/ exact (h x).trans (le_abs_self _))
lemma irw (j) : Wt (ir j) := ((ir2 j).add (Pol.c 1).wt).le (irm j) fun x => by rw [abs_of_nonneg (irp j x)]; /-> ⊢ ir j x ≤ ir j x ^ 2 + 1 -/ nlinarith [irp j x]
lemma irr (j k) : Wt fun x => ir j x*ir k x := ((ir2 j).add (ir2 k)).le ((irm j).mul (irm k)) fun x => by
  --> ⊢ |ir j x * ir k x| ≤ ir j x ^ 2 + ir k x ^ 2
  rw [abs_le]; /-> ⊢ -(ir j x ^ 2 + ir k x ^ 2) ≤ ir j x * ir k x ∧ ir j x * ir k x ≤ ir j x ^ 2 + ir k x ^ 2 -/ constructor <;> nlinarith [sq_nonneg (ir j x+ir k x),sq_nonneg (ir j x-ir k x)]
def lam : ℝ := (√0.0037)⁻¹
def VC (x : X) := lam*∑ j, ir j x
lemma VCw : Wt VC := (Wt.sum irw).pol (.c _)
lemma VCm : Measurable VC := (Finset.measurable_sum _ fun j _ => irm j).const_mul _
def UU (e : ℝ) (x : X) := VC x+(rho x/2-e)
lemma UUw (e) : Wt (UU e) := VCw.add ((prho.div 2).sub (.c e)).wt
def bd (e : ℝ) (f g : X → ℝ) (x : X) := (∑ i, ∑ k, D (ee i k) f x*D (ee i k) g x)/2+UU e x*(f x*g x)
def BB (e f g) := ∫ x, bd e f g x
variable {f g : X → ℝ}
lemma BBh (e) (a : Good f) (b : Good g) : HI (bd e f g) (BB e f g) :=
  hi (((Rap.sum fun _ _ => Rap.sum fun _ _ => (a.d _).mul (b.d _)).i.div_const 2).add (UUw e _ (a.r.mul b.r)))
lemma BBs (e f g) : BB e f g = BB e g f := ic fun x => by simp only [bd,mul_comm]
lemma BBe (e e') (a : Good f) : BB e f f = BB e' f f+(e'-e)*∫ x, f x^2 :=
  ((BBh e' a a).add (a.r.sq.h.c _)).eq fun x => by simp only [bd,UU]; /-> ⊢ (∑ i, ∑ k, D (ee i k) f x * D (ee i k) f x) / 2 + (VC x + (rho x / 2 - e)) * (f x * f x) = (∑ i, ∑ k, D (ee i k) f x * D (ee i k) f x) / 2 + (VC x + (rho x / 2 - e')) * (f x * f x) + (e' - e) * f x ^ 2 -/ ring
lemma BBm {e e'} (a : Good f) (h : e ≤ e') : BB e' f f ≤ BB e f f := by
  rw [BBe e e' a]; /-> ⊢ BB e' f f ≤ BB e' f f + (e' - e) * ∫ (x : X), f x ^ 2 -/ nlinarith [a.r.sq.h.pos fun _ => sq_nonneg _]
lemma BBq (e) (a : Good f) (b : Good g) (t : ℝ) : BB e (fun x => f x+t*g x) (fun x => f x+t*g x) = BB e f f+2*t*BB e f g+t^2*BB e g g :=
  (((BBh e a a).add ((BBh e a b).c _)).add ((BBh e b b).c _)).eq fun x => by
    --> ⊢ bd e (fun x => f x + t * g x) (fun x => f x + t * g x) x = bd e f f x + 2 * t * bd e f g x + t ^ 2 * bd e g g x
    simp only [bd,D_add a.sm (b.c t).sm,D_cm b.sm,Fin.sum_univ_three]; ring
def gx (i : Fin 3) : X →ₗ[ℝ] X where
  toFun x := ![![x 1,x 0,x 2],![x 0,x 2,x 1],![-x 0,-x 1,x 2]] i
  map_add' _ _ := by fin_cases i <;> ext j k <;> fin_cases j <;> simp [add_comm]
  map_smul' _ _ := by fin_cases i <;> ext j k <;> fin_cases j <;> simp
def sg : Fin 3 → ℝ := ![-1,-1,1]
lemma gxx (i x) : gx i (gx i x) = x := by fin_cases i <;> ext j k <;> fin_cases j <;> simp [gx]
def Anti (f : X → ℝ) := ∀ i x, f (gx i x) = sg i*f x
lemma sg2 (i) : sg i^2=1 := by fin_cases i <;> simp [sg]
def gj : Fin 3 → Fin 6 → Fin 6 := ![![0,1,4,5,2,3],![2,3,0,1,4,5],![0,1,3,2,5,4]]
lemma r2g (i j x) : r2 j (gx i x) = r2 (gj i j) x := by
  fin_cases i <;> fin_cases j <;> simp [r2,n2,gx,gj,ws] <;> ring
lemma VCg (i x) : VC (gx i x) = VC x := by
  simp only [VC,ir,r2g]; congr 1
  --> ⊢ ∑ j, (√(r2 (gj i j) x))⁻¹ = ∑ j, (√(r2 j x))⁻¹
  exact Function.Bijective.sum_comp (e:=gj i) (by revert i; decide) fun j => (√(r2 j x))⁻¹
def rf (k : Fin 3) : X →ₗ[ℝ] X where
  toFun x i l := (if l=k then -1 else 1)*x i l
  map_add' _ _ := by ext; /-> ⊢ (if x✝ = k then -1 else 1) * (x✝³ + x✝²) x✝¹ x✝ = ((fun i l => (if l = k then -1 else 1) * x✝³ i l) + fun i l => (if l = k then -1 else 1) * x✝² i l) x✝¹ x✝ -/ exact mul_add _ _ _
  map_smul' _ _ := by ext; /-> ⊢ (if x✝ = k then -1 else 1) * (x✝³ • x✝²) x✝¹ x✝ = ((RingHom.id ℝ) x✝³ • fun i l => (if l = k then -1 else 1) * x✝² i l) x✝¹ x✝ -/ exact mul_left_comm _ _ _
lemma rf_a (k x i l) : rf k x i l = (if l=k then -1 else 1)*x i l := rfl
lemma rff (k x) : rf k (rf k x) = x := by ext; simp only [rf_a]; /-> ⊢ (if x✝ = k then -1 else 1) * ((if x✝ = k then -1 else 1) * x x✝¹ x✝) = x x✝¹ x✝ -/ split_ifs <;> ring
def Par (k : Fin 3) (p : ℕ) (f : X → ℝ) := ∀ x, f (rf k x) = (-1)^p*f x
def Sec (P : ℕ) (f : X → ℝ) := ∀ k : Fin 3, Par k (P/2^k.val) f
lemma BBr (e k) (a : Good f) : BB e (fun x => f (rf k x)) (fun x => f (rf k x)) = BB e f f := by
  refine Eq.trans (ic fun x => ?_) (chi (rf k) (rff k) _)
  --> x : X  ⊢ bd e (fun x => f ((rf k) x)) (fun x => f ((rf k) x)) x = bd e f f ((rf k) x)
  have h i l : rf k (ee i l) = if l=k then -ee i l else ee i l := by
    ext a b; /-> a b : Fin 3  ⊢ (rf k) (ee i l) a b = (if l = k then -ee i l else ee i l) a b -/ split_ifs <;> simp only [rf_a,ee,Pi.neg_apply] <;> grind
  have r j : r2 j (rf k x) = r2 j x := by fin_cases k <;> simp [r2,n2,rf_a] <;> ring
  have s : rho (rf k x) = rho x := by fin_cases k <;> simp [rho,n2,rf_a]
  simp only [bd,D_comp a.sm,h,UU,VC,ir,r,s]
  --> ⊢ (∑ x_1, ∑ x_2, D (if x_2 = k then -ee x_1 x_2 else ee x_1 x_2) f ((rf k) x) * D (if x_2 = k then -ee x_1 x_2 else ee x_1 x_2) f ((rf k) x)) / 2 + (lam * ∑ j, (√(r2 j x))⁻¹ + (rho x / 2 - e)) * (f ((rf k) x) * f ((rf k) x)) = (∑ i, ∑ k_1, D (ee i k_1) f ((rf k) x) * D (ee i k_1) f ((rf k) x)) / 2 + (lam * ∑ j, (√(r2 j x))⁻¹ + (rho x / 2 - e)) * (f ((rf k) x) * f ((rf k) x))
  congr 2; refine sum_congr rfl fun _ _ => sum_congr rfl fun _ _ => ?_
  --> x✝² : x✝³ ∈ univ;  x✝ : x✝¹ ∈ univ
  --> ⊢ D (if x✝¹ = k then -ee x✝³ x✝¹ else ee x✝³ x✝¹) f ((rf k) x) * D (if x✝¹ = k then -ee x✝³ x✝¹ else ee x✝³ x✝¹) f ((rf k) x) = D (ee x✝³ x✝¹) f ((rf k) x) * D (ee x✝³ x✝¹) f ((rf k) x)
  split_ifs <;> simp [D]
lemma split {e} (k) (a : Good f) (b : Anti f) (h : ∀ p<2, ∀ g, Good g → Anti g → Par k p g → (∀ l q, Par l q f → Par l q g) → 0 ≤ BB e g g) : 0 ≤ BB e f f := by
  have c := a.comp (rf k) (Function.Involutive.injective (rff k))
  --> c : Good fun x => f ((rf k) x)
  have z p (l : p<2) := h p l _ (a.add (c.c ((-1)^p))) (fun i x => by
    --> p : ℕ;  l : p < 2;  i : Fin 3;  x : X
    --> ⊢ f ((gx i) x) + (-1) ^ p * f ((rf k) ((gx i) x)) = sg i * (f x + (-1) ^ p * f ((rf k) x))
    have : rf k (gx i x) = gx i (rf k x) := by fin_cases i <;> ext j l <;> fin_cases j <;> simp [gx,rf,neg_ite]
    simp only [this,b i]; ring) (fun x => by simp only [rff]; interval_cases p <;> ring) (fun l q h x => by
    --> p : ℕ;  l✝ : p < 2;  l : Fin 3;  q : ℕ;  h : Par l q f;  x : X
    --> ⊢ f ((rf l) x) + (-1) ^ p * f ((rf k) ((rf l) x)) = (-1) ^ q * (f x + (-1) ^ p * f ((rf k) x))
    have : rf k (rf l x) = rf l (rf k x) := by ext; simp only [rf_a]; /-> ⊢ (if x✝ = k then -1 else 1) * ((if x✝ = l then -1 else 1) * x x✝¹ x✝) = (if x✝ = l then -1 else 1) * ((if x✝ = k then -1 else 1) * x x✝¹ x✝) -/ ring
    simp only [this,h _]; /-> ⊢ (-1) ^ q * f x + (-1) ^ p * ((-1) ^ q * f ((rf k) x)) = (-1) ^ q * (f x + (-1) ^ p * f ((rf k) x)) -/ ring)
  --> z : ∀ p < 2, 0 ≤ BB e (fun x => f x + (-1) ^ p * f ((rf k) x)) fun x => f x + (-1) ^ p * f ((rf k) x)
  simp only [BBq e a c,BBr e k a] at z
  --> z : ∀ p < 2, 0 ≤ (BB e f f + 2 * (-1) ^ p * BB e f fun x => f ((rf k) x)) + ((-1) ^ p) ^ 2 * BB e f f
  linarith [z 0 (by simp),z 1 (by simp)]
lemma split3 {e} (h : ∀ P<8, ∀ g, Good g → Anti g → Sec P g → 0 ≤ BB e g g) (a : Good f) (b : Anti f) : 0 ≤ BB e f f := by
  refine split 0 a b fun p _ f a b p0 _ => split 1 a b fun q _ f a b p1 u => split 2 a b fun r _ f a b p2 v => h (p+2*q+4*r) (by omega) f a b fun k => ?_
  --> a✝² : Good f✝²;  b✝² : Anti f✝²;  p : ℕ;  x✝³ : p < 2;  a✝¹ : Good f✝¹;  b✝¹ : Anti f✝¹
  --> p0 : Par 0 p f✝¹;  x✝² : ∀ (l : Fin 3) (q : ℕ), Par l q f✝² → Par l q f✝¹;  q : ℕ;  x✝¹ : q < 2
  --> a✝ : Good f✝;  b✝ : Anti f✝;  p1 : Par 1 q f✝;  u : ∀ (l : Fin 3) (q : ℕ), Par l q f✝¹ → Par l q f✝
  --> r : ℕ;  x✝ : r < 2;  p2 : Par 2 r f;  v : ∀ (l : Fin 3) (q : ℕ), Par l q f✝ → Par l q f;  k : Fin 3
  --> ⊢ Par k ((p + 2 * q + 4 * r) / 2 ^ ↑k) f
  have z {k p q} (h : Par k p f) (e : q%2=p) : Par k q f := fun x => by rw [h x,←e,←neg_one_pow_eq_pow_mod_two]
  fin_cases k
  --> ⊢ Par ((fun i => i) ⟨0, ⋯⟩) ((p + 2 * q + 4 * r) / 2 ^ ↑((fun i => i) ⟨0, ⋯⟩)) f
  exacts [z (v _ _ (u _ _ p0)) (by dsimp only; omega),z (v _ _ p1) (by dsimp only; omega),z p2 (by dsimp only; /-> ⊢ (p + 2 * q + 4 * r) / 2 ^ 2 % 2 = r -/ omega)]
end Q
end
end
section
open MeasureTheory Real Filter Topology Finset Numerics
noncomputable section
namespace Q
set_option maxHeartbeats 1000000
def Z0 : ℝ := (√(∫ t : ℝ, exp (-(1/2)*t^2)))⁻¹
def hh : ℕ → ℝ → ℝ
 | 0,t => Z0*exp (-(1/4)*t^2)
 | n+1,t => t*hh n t-n*hh (n-1) t
lemma hmul (n t) : t*hh n t = hh (n+1) t+n*hh (n-1) t := by rw [hh]; /-> ⊢ t * hh n t = t * hh n t - ↑n * hh (n - 1) t + ↑n * hh (n - 1) t -/ ring
lemma hind {P : ℕ → Prop} (z : P 0) (s : ∀ n, P n → P (n-1) → P (n+1)) (n) : P n := by
  induction n using Nat.strong_induction_on with | _ n h => cases n; exacts [z,s _ (h _ (by omega)) (h _ (by omega))]
lemma hpol (n) : ∃ p : ℝ → ℝ, Pol p ∧ ∀ t, hh n t = p t*exp (-(1/4)*t^2) := by
  induction n using hind with
  --> ⊢ ∃ p, Pol p ∧ ∀ (t : ℝ), hh 0 t = p t * rexp (-(1 / 4) * t ^ 2)
  | z => exact ⟨_,.c Z0,fun _ => by rw [hh]⟩
  | s n a b =>
    --> a : ∃ p, Pol p ∧ ∀ (t : ℝ), hh n t = p t * rexp (-(1 / 4) * t ^ 2)
    --> b : ∃ p, Pol p ∧ ∀ (t : ℝ), hh (n - 1) t = p t * rexp (-(1 / 4) * t ^ 2)
    --> ⊢ ∃ p, Pol p ∧ ∀ (t : ℝ), hh (n + 1) t = p t * rexp (-(1 / 4) * t ^ 2)
    obtain ⟨p,a,h⟩ := a; obtain ⟨q,b,k⟩ := b
    --> p : ℝ → ℝ;  a : Pol p;  h : ∀ (t : ℝ), hh n t = p t * rexp (-(1 / 4) * t ^ 2);  q : ℝ → ℝ;  b : Pol q
    --> k : ∀ (t : ℝ), hh (n - 1) t = q t * rexp (-(1 / 4) * t ^ 2)
    exact ⟨fun t => t*p t-n*q t,by pol,fun t => by rw [hh,h,k]; /-> t : ℝ  ⊢ t * (p t * rexp (-(1 / 4) * t ^ 2)) - ↑n * (q t * rexp (-(1 / 4) * t ^ 2)) = (fun t => t * p t - ↑n * q t) t * rexp (-(1 / 4) * t ^ 2) -/ ring⟩
lemma hg (n) : Good (hh n) := by
  obtain ⟨p,a,h⟩ := hpol n
  --> p : ℝ → ℝ;  a : Pol p;  h : ∀ (t : ℝ), hh n t = p t * rexp (-(1 / 4) * t ^ 2)
  exact cg ((Good.ex (p:=fun t : ℝ => -(1/4)*t^2) (by pol) (.ex (e:=1/4) (by simp) (by fun_prop) (by simp))).pol a) h
lemma hd (n t) : HasDerivAt (hh n) (t/2*hh n t-hh (n+1) t) t := by
  induction n using hind with
  | z =>
    --> ⊢ HasDerivAt (hh 0) (t / 2 * hh 0 t - hh (0 + 1) t) t
    rw [hh.eq_2,show hh 0 = _ from funext hh.eq_1]
    --> ⊢ HasDerivAt (fun x => Z0 * rexp (-(1 / 4) * x ^ 2)) (t / 2 * (fun x => Z0 * rexp (-(1 / 4) * x ^ 2)) t - (t * (fun x => Z0 * rexp (-(1 / 4) * x ^ 2)) t - ↑0 * (fun x => Z0 * rexp (-(1 / 4) * x ^ 2)) t)) t
    exact ((((hasDerivAt_pow 2 t).const_mul _).exp).const_mul Z0).congr_deriv (by simp; /-> ⊢ -(Z0 * (rexp (-(4⁻¹ * t ^ 2)) * (4⁻¹ * (2 * t)))) = t / 2 * (Z0 * rexp (-(4⁻¹ * t ^ 2))) - t * (Z0 * rexp (-(4⁻¹ * t ^ 2))) -/ ring)
  | s n a b =>
    --> a : HasDerivAt (hh n) (t / 2 * hh n t - hh (n + 1) t) t
    --> b : HasDerivAt (hh (n - 1)) (t / 2 * hh (n - 1) t - hh (n - 1 + 1) t) t
    --> ⊢ HasDerivAt (hh (n + 1)) (t / 2 * hh (n + 1) t - hh (n + 1 + 1) t) t
    have := ((hasDerivAt_id' t).fun_mul a).fun_sub (b.const_mul (n:ℝ))
    --> this : HasDerivAt (fun i => i * hh n i - ↑n * hh (n - 1) i) (1 * hh n t + t * (t / 2 * hh n t - hh (n + 1) t) - ↑n * (t / 2 * hh (n - 1) t - hh (n - 1 + 1) t)) t
    simp only [←hh.eq_2] at this
    --> this : HasDerivAt (fun i => hh n.succ i) … t
    refine this.congr_deriv ?_
    --> ⊢ 1 * hh n t + t * (t / 2 * hh n t - hh (n + 1) t) - ↑n * (t / 2 * hh (n - 1) t - hh (n - 1 + 1) t) = t / 2 * hh (n + 1) t - hh (n + 1 + 1) t
    cases n with
    --> a : HasDerivAt (hh 0) (t / 2 * hh 0 t - hh (0 + 1) t) t
    --> b : HasDerivAt (hh (0 - 1)) (t / 2 * hh (0 - 1) t - hh (0 - 1 + 1) t) t
    --> this : HasDerivAt (fun i => hh (Nat.succ 0) i) (1 * hh 0 t + t * (t / 2 * hh 0 t - hh (0 + 1) t) - ↑0 * (t / 2 * hh (0 - 1) t - hh (0 - 1 + 1) t)) t
    --> ⊢ 1 * hh 0 t + t * (t / 2 * hh 0 t - hh (0 + 1) t) - ↑0 * (t / 2 * hh (0 - 1) t - hh (0 - 1 + 1) t) = t / 2 * hh (0 + 1) t - hh (0 + 1 + 1) t
    | zero => simp [hh]; /-> ⊢ Z0 * rexp (-(4⁻¹ * t ^ 2)) + t * (t / 2 * (Z0 * rexp (-(4⁻¹ * t ^ 2))) - t * (Z0 * rexp (-(4⁻¹ * t ^ 2)))) = t / 2 * (t * (Z0 * rexp (-(4⁻¹ * t ^ 2)))) - (t * (t * (Z0 * rexp (-(4⁻¹ * t ^ 2)))) - Z0 * rexp (-(4⁻¹ * t ^ 2))) -/ ring
    --> a : HasDerivAt (hh (n + 1)) (t / 2 * hh (n + 1) t - hh (n + 1 + 1) t) t
    --> b : HasDerivAt (hh (n + 1 - 1)) (t / 2 * hh (n + 1 - 1) t - hh (n + 1 - 1 + 1) t) t
    --> this : HasDerivAt (fun i => hh (n + 1).succ i) (1 * hh (n + 1) t + t * (t / 2 * hh (n + 1) t - hh (n + 1 + 1) t) - ↑(n + 1) * (t / 2 * hh (n + 1 - 1) t - hh (n + 1 - 1 + 1) t)) t
    --> ⊢ 1 * hh (n + 1) t + t * (t / 2 * hh (n + 1) t - hh (n + 1 + 1) t) - ↑(n + 1) * (t / 2 * hh (n + 1 - 1) t - hh (n + 1 - 1 + 1) t) = t / 2 * hh (n + 1 + 1) t - hh (n + 1 + 1 + 1) t
    | succ n => simp [hh]; /-> ⊢ t * hh n t - ↑n * hh (n - 1) t + t * (t / 2 * (t * hh n t - ↑n * hh (n - 1) t) - (t * (t * hh n t - ↑n * hh (n - 1) t) - (↑n + 1) * hh n t)) - (↑n + 1) * (t / 2 * hh n t - (t * hh n t - ↑n * hh (n - 1) t)) = t / 2 * (t * (t * hh n t - ↑n * hh (n - 1) t) - (↑n + 1) * hh n t) - (t * (t * (t * hh n t - ↑n * hh (n - 1) t) - (↑n + 1) * hh n t) - (↑n + 2) * (t * hh n t - ↑n * hh (n - 1) t)) -/ ring
lemma hdc {u : ℝ → ℝ} {a t : ℝ} (n) (h : HasDerivAt u a t) : HasDerivAt (fun t => hh n (u t)) ((u t/2*hh n (u t)-hh (n+1) (u t))*a) t := (hd n _).comp t h
lemma hneg (n t) : hh n (-t) = (-1)^n*hh n t := by
  induction n using hind with
  --> ⊢ hh 0 (-t) = (-1) ^ 0 * hh 0 t
  | z => simp [hh]
  --> a : hh n (-t) = (-1) ^ n * hh n t;  b : hh (n - 1) (-t) = (-1) ^ (n - 1) * hh (n - 1) t
  --> ⊢ hh (n + 1) (-t) = (-1) ^ (n + 1) * hh (n + 1) t
  | s n a b => rw [hh,hh,a,b]; cases n <;> simp [pow_succ]; /-> a : hh (n✝ + 1) (-t) = (-1) ^ (n✝ + 1) * hh (n✝ + 1) t;  b : hh (n✝ + 1 - 1) (-t) = (-1) ^ (n✝ + 1 - 1) * hh (n✝ + 1 - 1) t  ⊢ t * ((-1) ^ n✝ * hh (n✝ + 1) t) - (↑n✝ + 1) * ((-1) ^ n✝ * hh n✝ t) = (-1) ^ n✝ * (t * hh (n✝ + 1) t - (↑n✝ + 1) * hh n✝ t) -/ ring
lemma Z0i : 0 < ∫ t : ℝ, exp (-(1/2)*t^2) := by rw [integral_gaussian]; /-> ⊢ 0 < √(π / (1 / 2)) -/ positivity
lemma ho (n m) : ∫ t, hh n t*hh m t = if n=m then (n.factorial:ℝ) else 0 := by
  have s n m : ∫ t, hh (n+1) t*hh m t = m*∫ t, hh n t*hh (m-1) t := by
    have d n t : D 1 (hh n) t = _ := (hd n t).deriv
    --> d : ∀ (n : ℕ) (t : ℝ), D 1 (hh n) t = t / 2 * hh n t - hh (n + 1) t
    exact ((((ibp (hg n) (hg m) 1).c (-1)).add (((hg n).r.mul (hg (m-1)).r).h.c m)).to (fun t => by simp only [d,hh.eq_2]; ring) (by ring)).2
  induction n generalizing m with
  | zero =>
    --> ⊢ ∫ (t : ℝ), hh 0 t * hh m t = if 0 = m then ↑(Nat.factorial 0) else 0
    cases m with
    | zero =>
      --> ⊢ ∫ (t : ℝ), hh 0 t * hh 0 t = if 0 = 0 then ↑(Nat.factorial 0) else 0
      rw [ic (g:=fun t => Z0^2*exp (-(1/2)*t^2)),integral_const_mul,Z0,inv_pow,sq_sqrt Z0i.le,inv_mul_cancel₀ Z0i.ne']
      --> ⊢ 1 = if 0 = 0 then ↑(Nat.factorial 0) else 0
      · simp
      --> ⊢ ∀ (x : ℝ), hh 0 x * hh 0 x = Z0 ^ 2 * rexp (-(1 / 2) * x ^ 2)
      intro t; rw [hh,mul_mul_mul_comm,←exp_add]; /-> t : ℝ  ⊢ Z0 * Z0 * rexp (-(1 / 4) * t ^ 2 + -(1 / 4) * t ^ 2) = Z0 ^ 2 * rexp (-(1 / 2) * t ^ 2) -/ ring_nf
    --> ⊢ ∫ (t : ℝ), hh 0 t * hh (m + 1) t = if 0 = m + 1 then ↑(Nat.factorial 0) else 0
    | succ m => simp only [mul_comm (hh 0 _),s]; /-> ⊢ ↑0 * ∫ (t : ℝ), hh m t * hh (0 - 1) t = if 0 = m + 1 then ↑(Nat.factorial 0) else 0 -/ simp
  --> h : ∀ (m : ℕ), ∫ (t : ℝ), hh n t * hh m t = if n = m then ↑n.factorial else 0
  --> ⊢ ∫ (t : ℝ), hh (n + 1) t * hh m t = if n + 1 = m then ↑(n + 1).factorial else 0
  | succ n h => rw [s,h]; cases m <;> simp [Nat.factorial_succ]; /-> ⊢ (if n = n✝ then (↑n✝ + 1) * ↑n.factorial else 0) = if n = n✝ then (↑n + 1) * ↑n.factorial else 0 -/ split_ifs <;> simp [*]
lemma hX (k n m) (h : n+k ≤ 95) : HI (fun t => t^k*(hh n t*hh m t)) (XX k n m) := by
  induction k generalizing n with
  --> h : n + 0 ≤ 95  ⊢ HI (fun t => t ^ 0 * (hh n t * hh m t)) (XX 0 n m)
  | zero => exact ((hg n).r.mul (hg m).r).h.to (by simp) (by rw [ho,XX]; /-> ⊢ (if 0 = 0 then if n = m then ↑n.factorial else 0 else if n < 95 then XX (0 - 1) (n + 1) m + ↑n * XX (0 - 1) (n - 1) m else 0) = if n = m then ↑n.factorial else 0 -/ simp)
  | succ k a =>
    --> a : ∀ (n : ℕ), n + k ≤ 95 → HI (fun t => t ^ k * (hh n t * hh m t)) (XX k n m);  h : n + (k + 1) ≤ 95
    --> ⊢ HI (fun t => t ^ (k + 1) * (hh n t * hh m t)) (XX (k + 1) n m)
    exact ((a (n+1) (by omega)).add ((a (n-1) (by omega)).c n)).to (fun t => by rw [hh]; ring) (by rw [XX]; /-> ⊢ (if k + 1 = 0 then if n = m then ↑n.factorial else 0 else if n < 95 then XX (k + 1 - 1) (n + 1) m + ↑n * XX (k + 1 - 1) (n - 1) m else 0) = XX k (n + 1) m + ↑n * XX k (n - 1) m -/ simp [show n<95 by omega])
lemma s22 : √2^2 = 2 := by simp
lemma hstep (m : ℕ) (c : ℕ → ℝ) (e a b : ℝ) : HasDerivAt (fun t => ∑ i ∈ range (m+1), c i*(hh i (a+t)*hh (m-i) (b+e*t)))
    ((a+e*b)/2*(∑ i ∈ range (m+1), c i*(hh i a*hh (m-i) b))-∑ i ∈ range (m+1+1), ((if i=0 then 0 else c (i-1))+e*(if i < m+1 then c i else 0))*(hh i a*hh (m+1-i) b)) 0 := by
  refine (HasDerivAt.fun_sum fun i _ => ((hdc i ((hasDerivAt_id' (0:ℝ)).const_add a)).fun_mul (hdc (m-i) (((hasDerivAt_id' (0:ℝ)).const_mul e).const_add b))).const_mul (c i)).congr_deriv ?_
  --> ⊢ ∑ i ∈ range (m + 1), c i * (((a + 0) / 2 * hh i (a + 0) - hh (i + 1) (a + 0)) * 1 * hh (m - i) (b + e * 0) + hh i (a + 0) * (((b + e * 0) / 2 * hh (m - i) (b + e * 0) - hh (m - i + 1) (b + e * 0)) * (e * 1))) = … - …
  symm
  --> ⊢ … = ∑ i ∈ range (m + 1), c i * (((a + 0) / 2 * hh i (a + 0) - hh (i + 1) (a + 0)) * 1 * hh (m - i) (b + e * 0) + hh i (a + 0) * (((b + e * 0) / 2 * hh (m - i) (b + e * 0) - hh (m - i + 1) (b + e * 0)) * (e * 1)))
  simp only [add_mul,sum_add_distrib]
  --> ⊢ … - (∑ x ∈ range (m + 1 + 1), (if x = 0 then 0 else c (x - 1)) * (hh x a * hh (m + 1 - x) b) + ∑ x ∈ range (m + 1 + 1), (e * if x < m + 1 then c x else 0) * (hh x a * hh (m + 1 - x) b)) = …
  rw [sum_range_succ' _ (m+1),sum_range_succ _ (m+1)]
  --> ⊢ … - (∑ k ∈ range (m + 1), (if k + 1 = 0 then 0 else c (k + 1 - 1)) * (hh (k + 1) a * hh (m + 1 - (k + 1)) b) + (if 0 = 0 then 0 else c (0 - 1)) * (hh 0 a * hh (m + 1 - 0) b) + (∑ x ∈ range (m + 1), … + (e * if m + 1 < m + 1 then c (m + 1) else 0) * (hh (m + 1) a * hh (m + 1 - (m + 1)) b))) = …
  simp only [if_true,lt_irrefl,if_false,mul_zero,zero_mul,add_zero,mul_sum,←sum_add_distrib,←sum_sub_distrib]
  --> ⊢ ∑ x ∈ range (m + 1), ((a + e * b) / 2 * (c x * (hh x a * hh (m - x) b)) - ((if x + 1 = 0 then 0 else c (x + 1 - 1)) * (hh (x + 1) a * hh (m + 1 - (x + 1)) b) + …)) = ∑ x ∈ range (m + 1), c x * ((a / 2 * hh x a - hh (x + 1) a) * 1 * hh (m - x) b + hh x a * ((b / 2 * hh (m - x) b - hh (m - x + 1) b) * (e * 1)))
  refine sum_congr rfl fun i h => ?_
  --> i : ℕ;  h : i ∈ range (m + 1)
  --> ⊢ (a + e * b) / 2 * (c i * (hh i a * hh (m - i) b)) - ((if i + 1 = 0 then 0 else c (i + 1 - 1)) * (hh (i + 1) a * hh (m + 1 - (i + 1)) b) + (e * if i < m + 1 then c i else 0) * (hh i a * hh (m + 1 - i) b)) = c i * ((a / 2 * hh i a - hh (i + 1) a) * 1 * hh (m - i) b + hh i a * ((b / 2 * hh (m - i) b - hh (m - i + 1) b) * (e * 1)))
  rw [mem_range] at h
  --> h : i < m + 1
  simp [h,show m+1-i=m-i+1 by omega]; /-> ⊢ … - (c i * (hh (i + 1) a * hh (m - i) b) + e * c i * (hh i a * hh (m - i + 1) b)) = c i * ((a / 2 * hh i a - hh (i + 1) a) * hh (m - i) b + hh i a * (… * e)) -/ ring
lemma hrot (n s) (a b : ℝ) : hh n ((a+b)/√2)*hh s ((a-b)/√2) = ∑ i ∈ range (n+s+1), Ro n s i*(hh i a*hh (n+s-i) b) := by
  have z : √2 ≠ 0 := by positivity
  have y (t : ℝ) : t/√2*√2 = t := by field_simp
  have d (u : ℝ) := ((hasDerivAt_id' (0:ℝ)).const_mul √2).const_add u
  --> d : ∀ (u : ℝ), HasDerivAt (fun x => u + √2 * x) (√2 * 1) 0
  have w (u t : ℝ) : u/√2+√2*t = (u+2*t)/√2 := by field_simp; rw [s22]; /-> ⊢ u + 2 * t = u + t * 2 -/ ring
  induction n generalizing a b with
  | zero =>
    --> ⊢ hh 0 ((a + b) / √2) * hh s ((a - b) / √2) = ∑ i ∈ range (0 + s + 1), Ro 0 s i * (hh i a * hh (0 + s - i) b)
    simp only [zero_add]
    --> ⊢ hh 0 ((a + b) / √2) * hh s ((a - b) / √2) = ∑ x ∈ range (s + 1), Ro 0 s x * (hh x a * hh (s - x) b)
    induction s generalizing a b with
    | zero =>
      --> ⊢ hh 0 ((a + b) / √2) * hh 0 ((a - b) / √2) = ∑ x ∈ range (0 + 1), Ro 0 0 x * (hh x a * hh (0 - x) b)
      simp only [zero_add,sum_range_one,Nat.sub_self,hh]; rw [Ro]
      --> ⊢ Z0 * rexp (-(1 / 4) * ((a + b) / √2) ^ 2) * (Z0 * rexp (-(1 / 4) * ((a - b) / √2) ^ 2)) = (if 0 = 0 then if 0 = 0 then 1 else ((if 0 = 0 then 0 else Ro 0 (0 - 1) (0 - 1)) - if 0 < 0 then Ro 0 (0 - 1) 0 else 0) / √2 else ((if 0 = 0 then 0 else Ro (0 - 1) 0 (0 - 1)) + if 0 < 0 + 0 then Ro (0 - 1) 0 0 else 0) / √2) * (Z0 * rexp (-(1 / 4) * a ^ 2) * (Z0 * rexp (-(1 / 4) * b ^ 2)))
      simp only [if_true,one_mul,mul_mul_mul_comm Z0 (exp _),←exp_add,div_pow,s22]; /-> ⊢ Z0 * Z0 * rexp (-(1 / 4) * ((a + b) ^ 2 / 2) + -(1 / 4) * ((a - b) ^ 2 / 2)) = Z0 * Z0 * rexp (-(1 / 4) * a ^ 2 + -(1 / 4) * b ^ 2) -/ ring_nf
    | succ s h =>
      --> h : ∀ (a b : ℝ), hh 0 ((a + b) / √2) * hh s ((a - b) / √2) = ∑ x ∈ range (s + 1), Ro 0 s x * (hh x a * hh (s - x) b)
      --> ⊢ hh 0 ((a + b) / √2) * hh (s + 1) ((a - b) / √2) = ∑ x ∈ range (s + 1 + 1), Ro 0 (s + 1) x * (hh x a * hh (s + 1 - x) b)
      have k := hstep s (Ro 0 s) (-1) a b
      --> k : HasDerivAt (fun t => ∑ i ∈ range (s + 1), Ro 0 s i * (hh i (a + t) * hh (s - i) (b + -1 * t))) ((a + -1 * b) / 2 * ∑ i ∈ range (s + 1), Ro 0 s i * (hh i a * hh (s - i) b) - ∑ i ∈ range (s + 1 + 1), ((if i = 0 then 0 else Ro 0 s (i - 1)) + -1 * if i < s + 1 then Ro 0 s i else 0) * (hh i a * hh (s + 1 - i) b)) 0
      simp only [←h] at k
      --> k : HasDerivAt (fun t => hh 0 ((a + t + (b + -1 * t)) / √2) * hh s ((a + t - (b + -1 * t)) / √2)) ((a + -1 * b) / 2 * (hh 0 ((a + b) / √2) * hh s ((a - b) / √2)) - …) 0
      have l := k.unique (((hdc s (d ((a-b)/√2))).const_mul (hh 0 ((a+b)/√2))).congr_of_eventuallyEq (.of_forall fun t => by simp only [w]; /-> t : ℝ  ⊢ hh 0 ((a + t + (b + -1 * t)) / √2) * hh s ((a + t - (b + -1 * t)) / √2) = hh 0 ((a + b) / √2) * hh s ((a - b + 2 * t) / √2) -/ congr 3 <;> ring))
      --> l : (a + -1 * b) / 2 * (hh 0 ((a + b) / √2) * hh s ((a - b) / √2)) - ∑ i ∈ range (s + 1 + 1), ((if i = 0 then 0 else Ro 0 s (i - 1)) + -1 * if i < s + 1 then Ro 0 s i else 0) * (hh i a * hh (s + 1 - i) b) = hh 0 ((a + b) / √2) * ((((a - b) / √2 + √2 * 0) / 2 * hh s ((a - b) / √2 + √2 * 0) - hh (s + 1) ((a - b) / √2 + √2 * 0)) * (√2 * 1))
      apply mul_right_cancel₀ z
      --> ⊢ … * √2 = (∑ x ∈ range (s + 1 + 1), …) * √2
      simp only [mul_zero,add_zero] at l
      --> l : … = hh 0 ((a + b) / √2) * (((a - b) / √2 / 2 * hh s ((a - b) / √2) - hh (s + 1) ((a - b) / √2)) * (√2 * 1))
      rw [sum_mul,sum_congr rfl (g:=fun i => ((if i=0 then 0 else Ro 0 s (i-1))+ -1*(if i < s+1 then Ro 0 s i else 0))*(hh i a*hh (s+1-i) b))]
      --> ⊢ … = ∑ i ∈ range (s + 1 + 1), ((if i = 0 then 0 else Ro 0 s (i - 1)) + -1 * if i < s + 1 then Ro 0 s i else 0) * (hh i a * hh (s + 1 - i) b)
      · linear_combination l+hh 0 ((a+b)/√2)*hh s ((a-b)/√2)/2*y (a-b)
      --> ⊢ ∀ x ∈ range (s + 1 + 1), … * √2 = ((if x = 0 then 0 else Ro 0 s (x - 1)) + -1 * if x < s + 1 then Ro 0 s x else 0) * (hh x a * hh (s + 1 - x) b)
      intro i _; rw [Ro,if_pos rfl,if_neg (by omega),mul_right_comm,y,Nat.add_sub_cancel]; /-> i : ℕ;  a✝ : i ∈ range (s + 1 + 1)  ⊢ ((if i = 0 then 0 else Ro 0 s (i - 1)) - if i < s + 1 then Ro 0 s i else 0) * (hh i a * hh (s + 1 - i) b) = ((if i = 0 then 0 else Ro 0 s (i - 1)) + -1 * if i < s + 1 then Ro 0 s i else 0) * (hh i a * hh (s + 1 - i) b) -/ ring
  | succ n h =>
    --> h : ∀ (a b : ℝ), hh n ((a + b) / √2) * hh s ((a - b) / √2) = ∑ i ∈ range (n + s + 1), Ro n s i * (hh i a * hh (n + s - i) b)
    --> ⊢ hh (n + 1) ((a + b) / √2) * hh s ((a - b) / √2) = ∑ i ∈ range (n + 1 + s + 1), Ro (n + 1) s i * (hh i a * hh (n + 1 + s - i) b)
    have k := hstep (n+s) (Ro n s) 1 a b
    --> k : HasDerivAt (fun t => ∑ i ∈ range (n + s + 1), Ro n s i * (hh i (a + t) * hh (n + s - i) (b + 1 * t))) ((a + 1 * b) / 2 * ∑ i ∈ range (n + s + 1), Ro n s i * (hh i a * hh (n + s - i) b) - ∑ i ∈ range (n + s + 1 + 1), ((if i = 0 then 0 else Ro n s (i - 1)) + 1 * if i < n + s + 1 then Ro n s i else 0) * (hh i a * hh (n + s + 1 - i) b)) 0
    simp only [←h] at k
    --> k : HasDerivAt (fun t => hh n ((a + t + (b + 1 * t)) / √2) * hh s ((a + t - (b + 1 * t)) / √2)) ((a + 1 * b) / 2 * (hh n ((a + b) / √2) * hh s ((a - b) / √2)) - …) 0
    have l := k.unique (((hdc n (d ((a+b)/√2))).mul_const (hh s ((a-b)/√2))).congr_of_eventuallyEq (.of_forall fun t => by simp only [w]; /-> t : ℝ  ⊢ hh n ((a + t + (b + 1 * t)) / √2) * hh s ((a + t - (b + 1 * t)) / √2) = hh n ((a + b + 2 * t) / √2) * hh s ((a - b) / √2) -/ congr 3 <;> ring))
    --> l : (a + 1 * b) / 2 * (hh n ((a + b) / √2) * hh s ((a - b) / √2)) - ∑ i ∈ range (n + s + 1 + 1), ((if i = 0 then 0 else Ro n s (i - 1)) + 1 * if i < n + s + 1 then Ro n s i else 0) * (hh i a * hh (n + s + 1 - i) b) = (((a + b) / √2 + √2 * 0) / 2 * hh n ((a + b) / √2 + √2 * 0) - hh (n + 1) ((a + b) / √2 + √2 * 0)) * (√2 * 1) * hh s ((a - b) / √2)
    apply mul_right_cancel₀ z
    --> ⊢ … * √2 = (∑ i ∈ range (n + 1 + s + 1), …) * √2
    simp only [mul_zero,add_zero] at l
    --> l : … = ((a + b) / √2 / 2 * hh n ((a + b) / √2) - hh (n + 1) ((a + b) / √2)) * (√2 * 1) * hh s ((a - b) / √2)
    rw [sum_mul,add_right_comm n 1 s,sum_congr rfl (g:=fun i => ((if i=0 then 0 else Ro n s (i-1))+1*(if i < n+s+1 then Ro n s i else 0))*(hh i a*hh (n+s+1-i) b))]
    --> ⊢ … = ∑ i ∈ range (n + s + 1 + 1), ((if i = 0 then 0 else Ro n s (i - 1)) + 1 * if i < n + s + 1 then Ro n s i else 0) * (hh i a * hh (n + s + 1 - i) b)
    · linear_combination l+hh n ((a+b)/√2)*hh s ((a-b)/√2)/2*y (a+b)
    --> ⊢ ∀ x ∈ range (n + s + 1 + 1), Ro (n + 1) s x * (hh x a * hh (n + s + 1 - x) b) * √2 = ((if x = 0 then 0 else Ro n s (x - 1)) + 1 * if x < n + s + 1 then Ro n s x else 0) * (hh x a * hh (n + s + 1 - x) b)
    intro i _; rw [Ro,if_neg (by omega),mul_right_comm,y,Nat.add_sub_cancel,add_right_comm n 1 s]; /-> i : ℕ;  a✝ : i ∈ range (n + s + 1 + 1)  ⊢ ((if i = 0 then 0 else Ro n s (i - 1)) + if i < n + s + 1 then Ro n s i else 0) * (hh i a * hh (n + s + 1 - i) b) = ((if i = 0 then 0 else Ro n s (i - 1)) + 1 * if i < n + s + 1 then Ro n s i else 0) * (hh i a * hh (n + s + 1 - i) b) -/ ring
abbrev T := Fin 3 → ℕ
def h3 (a : T) (u : V) := ∏ k, hh (a k) (u k)
def HH (a : Fin 3 → T) (x : X) := ∏ i, h3 (a i) (x i)
def f3 (a : T) : ℝ := ∏ k, ((a k).factorial:ℝ)
def f9 (a : Fin 3 → T) := ∏ i, f3 (a i)
lemma f3p (a) : 0<f3 a := by unfold f3; /-> ⊢ 0 < ∏ k, ↑(a k).factorial -/ positivity
lemma f9p (a) : 0<f9 a := prod_pos fun _ _ => f3p _
lemma o3 (a b) : ∫ u, h3 a u*h3 b u = if a=b then f3 a else 0 := by
  simp only [h3,←prod_mul_distrib]
  --> ⊢ ∫ (u : V), ∏ x, hh (a x) (u x) * hh (b x) (u x) = if a = b then f3 a else 0
  rw [integral_fintype_prod_volume_eq_prod fun k t => hh (a k) t*hh (b k) t]
  --> ⊢ ∏ i, ∫ (x : ℝ), hh (a i) x * hh (b i) x = if a = b then f3 a else 0
  simp [ho,prod_ite_zero,funext_iff,f3]
lemma o9 (a b) : ∫ u, HH a u*HH b u = if a=b then f9 a else 0 := by
  simp only [HH,←prod_mul_distrib]
  --> ⊢ ∫ (u : X), ∏ x, h3 (a x) (u x) * h3 (b x) (u x) = if a = b then f9 a else 0
  rw [integral_fintype_prod_volume_eq_prod fun k t => h3 (a k) t*h3 (b k) t]
  --> ⊢ ∏ i, ∫ (x : V), h3 (a i) x * h3 (b i) x = if a = b then f9 a else 0
  simp [o3,prod_ite_zero,funext_iff,f9]
lemma Hg (a) : Good (HH a) := by
  choose p h k using hpol
  --> p : ℕ → ℝ → ℝ;  h : ∀ (n : ℕ), Pol (p n)
  --> k : ∀ (n : ℕ) (t : ℝ), hh n t = p n t * rexp (-(1 / 4) * t ^ 2)
  have q i l : Pol fun x : X => p (a i l) (x i l) := (h (a i l)).comp ((ContinuousLinearMap.proj l : V →L[ℝ] ℝ).comp (ContinuousLinearMap.proj i : X →L[ℝ] V))
  have r := (Pol.c (-(1/4))).mul prho
  --> r : Pol fun x => -(1 / 4) * rho x
  have s i := ((q i 0).mul (q i 1)).mul (q i 2)
  --> s : ∀ (i : Fin 3), Pol fun x => p (a i 0) (x i 0) * p (a i 1) (x i 1) * p (a i 2) (x i 2)
  refine cg ((Good.ex r (.ex (e:=1/4) (by simp) r.sm.continuous fun x => by linarith [rhon x])).pol (((s 0).mul (s 1)).mul (s 2))) fun x => ?_
  --> x : X
  --> ⊢ HH a x = p (a 0 0) (x 0 0) * p (a 0 1) (x 0 1) * p (a 0 2) (x 0 2) * (p (a 1 0) (x 1 0) * p (a 1 1) (x 1 1) * p (a 1 2) (x 1 2)) * (p (a 2 0) (x 2 0) * p (a 2 1) (x 2 1) * p (a 2 2) (x 2 2)) * rexp (-(1 / 4) * rho x)
  simp only [HH,h3,Fin.prod_univ_three,k,rho,n2,mul_add,exp_add]; ring
def up (a : Fin 3 → T) (i k : Fin 3) (n : ℕ) : Fin 3 → T := fun j l => if j=i ∧ l=k then n else a j l
lemma up0 (a i k) : up a i k (a i k) = a := by ext j l; unfold up; /-> j l : Fin 3  ⊢ (if j = i ∧ l = k then a i k else a j l) = a j l -/ grind
lemma Hup (a i k) (x : X) : ∃ c : ℝ, ∀ n (t : ℝ), HH (up a i k n) (x+t•ee i k) = hh n (x i k+t)*c := by
  refine ⟨∏ j, ∏ l, if j=i ∧ l=k then 1 else hh (a j l) (x j l),fun n t => ?_⟩
  --> n : ℕ;  t : ℝ
  --> ⊢ HH (up a i k n) (x + t • ee i k) = hh n (x i k + t) * ∏ j, ∏ l, if j = i ∧ l = k then 1 else hh (a j l) (x j l)
  simp only [HH,h3,Fin.prod_univ_three]
  fin_cases i <;> fin_cases k <;> simp [up,ee] <;> ring
lemma Hmul (a i k) (x : X) : x i k*HH a x = HH (up a i k (a i k+1)) x+a i k*HH (up a i k (a i k-1)) x ∧
    D (ee i k) (HH a) x = x i k/2*HH a x-HH (up a i k (a i k+1)) x := by
  obtain ⟨c,h⟩ := Hup a i k x
  --> c : ℝ;  h : ∀ (n : ℕ) (t : ℝ), HH (up a i k n) (x + t • ee i k) = hh n (x i k + t) * c
  have z n := h n 0
  --> z : ∀ (n : ℕ), HH (up a i k n) (x + 0 • ee i k) = hh n (x i k + 0) * c
  simp only [zero_smul,add_zero] at z
  --> z : ∀ (n : ℕ), HH (up a i k n) x = hh n (x i k) * c
  have u := z (a i k); have v := h (a i k); rw [up0] at u v
  --> u : HH a x = hh (a i k) (x i k) * c
  --> v : ∀ (t : ℝ), HH a (x + t • ee i k) = hh (a i k) (x i k + t) * c
  simp only [z,u]
  --> ⊢ x i k * (hh (a i k) (x i k) * c) = hh (a i k + 1) (x i k) * c + ↑(a i k) * (hh (a i k - 1) (x i k) * c) ∧ D (ee i k) (HH a) x = x i k / 2 * (hh (a i k) (x i k) * c) - hh (a i k + 1) (x i k) * c
  refine ⟨by rw [hh]; ring,(Hg a).sm.eq ?_⟩
  --> ⊢ HasDerivAt (fun t => HH a (x + t • ee i k)) (… - hh (a i k + 1) (x i k) * c) 0
  simp only [v]
  --> ⊢ HasDerivAt (fun t => hh (a i k) (x i k + t) * c) … 0
  exact ((hdc _ ((hasDerivAt_id' (0:ℝ)).const_add _)).mul_const c).congr_deriv (by simp; /-> ⊢ (x i k / 2 * hh (a i k) (x i k) - hh (a i k + 1) (x i k)) * c = … - hh (a i k + 1) (x i k) * c -/ ring)
variable {f : X → ℝ}
def cf (f : X → ℝ) (a) := ∫ x, f x*HH a x
lemma cfh (r : Rap f) (a) : HI (fun x => f x*HH a x) (cf f a) := (r.mul (Hg a).r).h
lemma parse (r : Rap f) : HasSum (fun a => cf f a^2/f9 a) (∫ x, f x^2) := by
  refine pars HH f9 f9p (fun a => (Hg a).r) o9 (fun f m h => ?_) r
  --> r : Rap f✝;  m : MemLp f 2 volume;  h : ∀ (i : Fin 3 → T), ∫ (x : X), f x * HH i x = 0
  --> ⊢ f =ᵐ[volume] 0
  have k (L : X →L[ℝ] ℝ) (n : ℕ) : ∀ a, HI (fun x => f x*(L x^n*HH a x)) 0 := by
    have l (x : X) : L x = ∑ i, ∑ k, x i k*L (ee i k) := by
      simp only [←smul_eq_mul,←map_smul,←map_sum]; congr 1; ext a b; /-> a b : Fin 3  ⊢ x a b = (∑ x_1, ∑ x_2, x x_1 x_2 • ee x_1 x_2) a b -/ simp [ee,ite_and]
    induction n with
    --> ⊢ ∀ (a : Fin 3 → T), HI (fun x => f x * (L x ^ 0 * HH a x)) 0
    | zero => exact fun a => HI.to (f:=fun x => f x*HH a x) ⟨m.integrable_mul (Hg a).r.l2,h a⟩ (by simp) rfl
    | succ n z =>
      --> z : ∀ (a : Fin 3 → T), HI (fun x => f x * (L x ^ n * HH a x)) 0
      --> ⊢ ∀ (a : Fin 3 → T), HI (fun x => f x * (L x ^ (n + 1) * HH a x)) 0
      refine fun a => (HI.sum (s:=univ) fun i _ => HI.sum (s:=univ) fun k _ => ((z (up a i k (a i k+1))).add ((z (up a i k (a i k-1))).c (a i k))).c (L (ee i k))).to (fun x => ?_) (by simp)
      --> a : Fin 3 → T;  x : X
      --> ⊢ f x * (L x ^ (n + 1) * HH a x) = ∑ i, ∑ i_1, L (ee i i_1) * (f x * (L x ^ n * HH (up a i i_1 (a i i_1 + 1)) x) + ↑(a i i_1) * (f x * (L x ^ n * HH (up a i i_1 (a i i_1 - 1)) x)))
      rw [pow_succ]; generalize L x^n = u; rw [l x]; simp only [mul_sum,sum_mul]
      --> u : ℝ
      --> ⊢ ∑ x_1, ∑ i, f x * (u * (x x_1 i * L (ee x_1 i)) * HH a x) = ∑ i, ∑ i_1, L (ee i i_1) * (f x * (u * HH (up a i i_1 (a i i_1 + 1)) x) + ↑(a i i_1) * (f x * (u * HH (up a i i_1 (a i i_1 - 1)) x)))
      exact sum_congr rfl fun i _ => sum_congr rfl fun k _ => by linear_combination f x*u*L (ee i k)*(Hmul a i k x).1
  filter_upwards [compl m (Hg 0).r fun L n => (k L n 0).2] with x h
  --> x : X;  h : f x * HH 0 x = 0 x  ⊢ f x = 0 x
  have : 0<Z0 := inv_pos.2 (sqrt_pos.2 Z0i)
  exact (mul_eq_zero.1 h).resolve_right (by simp only [HH,h3,Pi.zero_apply,hh]; /-> ⊢ ¬∏ i, ∏ x_1, Z0 * rexp (-(1 / 4) * x i x_1 ^ 2) = 0 -/ positivity)
lemma osc (g : Good f) (i k) : HasSum (fun a => (a i k/2+1/4)*(cf f a^2/f9 a)) (∫ x, (1/2*D (ee i k) f x^2+x i k^2/8*f x^2)) := by
  have r := (g.d (ee i k)).add (g.r.pol (p:=fun x => x i k/2) (by pol))
  --> r : Rap fun x => D (ee i k) f x + x i k / 2 * f x
  rw [(((r.sq.h.c (1/2)).add (g.r.sq.h.c (1/4))).add ((vir g (fun x => x i k) ⟨fun _ _ => rfl,fun _ _ => rfl⟩ (ee i k) (by simp [ee])).c (-1/4))).eq fun x => by ring,mul_zero,add_zero]
  --> ⊢ HasSum … ((1 / 2 * ∫ (x : X), (D (ee i k) f x + x i k / 2 * f x) ^ 2) + 1 / 4 * ∫ (x : X), f x ^ 2)
  refine ((HasSum.mul_left (f:=fun a => a i k*(cf f a^2/f9 a)) (1/2) ?_).add ((parse g.r).mul_left (1/4))).congr_fun fun a => by ring
  --> ⊢ HasSum (fun a => ↑(a i k) * (cf f a ^ 2 / f9 a)) (∫ (x : X), (D (ee i k) f x + x i k / 2 * f x) ^ 2)
  refine (Function.Injective.hasSum_iff (g:=fun a => up a i k (a i k+1)) (fun a b h => ?_) fun a h => ?_).1 ((parse r).congr_fun fun a => ?_)
  --> a b : Fin 3 → T;  h : (fun a => up a i k (a i k + 1)) a = (fun a => up a i k (a i k + 1)) b  ⊢ a = b
  · ext j l; have := congrFun₂ h j l; simp only [up] at this; /-> j l : Fin 3;  this : (if j = i ∧ l = k then a i k + 1 else a j l) = if j = i ∧ l = k then b i k + 1 else b j l  ⊢ a j l = b j l -/ grind
  --> a : Fin 3 → T;  h : a ∉ Set.range fun a => up a i k (a i k + 1)  ⊢ ↑(a i k) * (cf f a ^ 2 / f9 a) = 0
  · have : a i k = 0 := by
      by_contra z; /-> z : ¬a i k = 0  ⊢ False -/ exact h ⟨up a i k (a i k-1),by ext j l; simp only [up]; /-> j l : Fin 3  ⊢ (if j = i ∧ l = k then (if True ∧ True then a i k - 1 else a i k) + 1 else if j = i ∧ l = k then a i k - 1 else a j l) = a j l -/ grind⟩
    simp [this]
  --> a : Fin 3 → T
  --> ⊢ (… ∘ fun a => up a i k (a i k + 1)) a = cf (fun x => D (ee i k) f x + x i k / 2 * f x) a ^ 2 / f9 a
  have u : cf (fun x => D (ee i k) f x+x i k/2*f x) a = _ := ((ibp g (Hg a) (ee i k)).add (cfh g.r (up a i k (a i k+1)))).eq fun x => by rw [(Hmul a i k x).2]; /-> x : X  ⊢ … x * HH a x = f x * (x i k / 2 * HH a x - HH (up a i k (a i k + 1)) x) + D (ee i k) f x * HH a x + f x * HH (up a i k (a i k + 1)) x -/ ring
  --> u : cf (fun x => D (ee i k) f x + x i k / 2 * f x) a = 0 + cf f (up a i k (a i k + 1))
  have v : f9 (up a i k (a i k+1)) = (a i k+1)*f9 a := by
    simp only [f9,f3,Fin.prod_univ_three]
    fin_cases i <;> fin_cases k <;> simp [up,Nat.factorial_succ] <;> ring
  simp [u,v,up]; /-> ⊢ (↑(a i k) + 1) * (cf f (up a i k (a i k + 1)) ^ 2 / ((↑(a i k) + 1) * f9 a)) = cf f (up a i k (a i k + 1)) ^ 2 / f9 a -/ field_simp
def deg (a : T) := a 0+a 1+a 2
def ww (j) (x : X) := lam*ir j x+(3/32*r2 j x-31/6)
lemma www (j) : Wt (ww j) := ((irw j).pol (.c _)).add (((Pol.c _).mul (pr2 j)).sub (.c _)).wt
lemma decomp (e) (g : Good f) (an : Anti f) : HasSum (fun a => ((deg (a 0)+deg (a 1)+deg (a 2):ℕ)/2+133/4-e)*(cf f a^2/f9 a)) (BB e f f-6*∫ x, ww 0 x*f x^2) := by
  have s i j : ∫ x, ww (gj i j) x*f x^2 = ∫ x, ww j x*f x^2 :=
    Eq.trans (ic fun x => by simp only [ww,ir,r2g,an i,mul_pow,sg2,one_mul]) (chi (gx i) (gxx i) _)
  have t j : ∫ x, ww j x*f x^2 = ∫ x, ww 0 x*f x^2 := by
    have a := (s 2 2).trans (s 1 0)
    --> a : ∫ (x : X), ww (gj 2 2) x * f x ^ 2 = ∫ (x : X), ww 0 x * f x ^ 2
    fin_cases j
    --> ⊢ ∫ (x : X), ww ((fun i => i) ⟨0, ⋯⟩) x * f x ^ 2 = ∫ (x : X), ww 0 x * f x ^ 2
    exacts [rfl,(s 1 3).trans a,s 1 0,a,(s 0 2).trans (s 1 0),(s 0 3).trans a]
  have u : BB e f f = _ := (((HI.sum (s:=univ) fun i _ => HI.sum (s:=univ) fun k _ => (((g.d (ee i k)).sq.c (1/2)).add (g.r.sq.pol (p:=fun x => x i k^2/8) (by pol))).h).add (g.r.sq.h.c (31-e))).add (HI.sum (s:=univ) fun j _ => hi (www j _ g.r.sq))).eq fun x => by
    --> x : X
    --> ⊢ bd e f f x = ∑ i, ∑ i_1, (1 / 2 * D (ee i i_1) f x ^ 2 + x i i_1 ^ 2 / 8 * f x ^ 2) + (31 - e) * f x ^ 2 + ∑ i, ww i x * f x ^ 2
    simp [bd,UU,VC,ww,Fin.sum_univ_three,Fin.sum_univ_six,r2,rho,n2,ws]; ring
  --> u : BB e f f = ((∑ i, ∑ i_1, ∫ (x : X), 1 / 2 * D (ee i i_1) f x ^ 2 + x i i_1 ^ 2 / 8 * f x ^ 2) + (31 - e) * ∫ (x : X), f x ^ 2) + ∑ i, ∫ (x : X), ww i x * f x ^ 2
  rw [u,sum_congr rfl fun j _ => t j,sum_const,card_fin,nsmul_eq_mul,Nat.cast_ofNat,add_sub_cancel_right]
  --> ⊢ HasSum … ((∑ i, ∑ i_1, ∫ (x : X), 1 / 2 * D (ee i i_1) f x ^ 2 + x i i_1 ^ 2 / 8 * f x ^ 2) + (31 - e) * ∫ (x : X), f x ^ 2)
  refine ((hasSum_sum fun i _ => hasSum_sum fun k _ => osc g i k).add ((parse g.r).mul_left _)).congr_fun fun a => ?_
  --> a : Fin 3 → T
  --> ⊢ … = ∑ i, ∑ i_1, (↑(a i i_1) / 2 + 1 / 4) * (cf f a ^ 2 / f9 a) + (31 - e) * (cf f a ^ 2 / f9 a)
  simp [Fin.sum_univ_three,deg]; ring
def c3 (f : X → ℝ) (a b c : T) := cf f ![a,b,c]
lemma cfs {L : X →ₗ[ℝ] X} (i : ∀ x, L (L x)=x) {s : ℝ} (h : ∀ x, f (L x)=s*f x) (a b) (t : ℝ) (k : ∀ x, HH a (L x) = t*HH b x) : cf f a = s*t*cf f b := by
  rw [cf,←chi L i,cf,←integral_const_mul]; /-> ⊢ ∫ (x : X), f (L x) * HH a (L x) = ∫ (a : X), s * t * (f a * HH b a) -/ exact ic fun x => by rw [h,k]; /-> x : X  ⊢ s * f x * (t * HH b x) = s * t * (f x * HH b x) -/ ring
lemma c01 (an : Anti f) (a b c) : c3 f a b c = -c3 f b a c := by
  simpa [sg,c3] using cfs (gxx 0) (an 0) ![a,b,c] ![b,a,c] 1 fun x => by simp only [HH,Fin.prod_univ_three]; /-> x : X  ⊢ h3 (![a, b, c] 0) ((gx 0) x 0) * h3 (![a, b, c] 1) ((gx 0) x 1) * h3 (![a, b, c] 2) ((gx 0) x 2) = 1 * (h3 (![b, a, c] 0) (x 0) * h3 (![b, a, c] 1) (x 1) * h3 (![b, a, c] 2) (x 2)) -/ simp [gx,mul_comm]
lemma c12 (an : Anti f) (a b c) : c3 f a b c = -c3 f a c b := by
  simpa [sg,c3] using cfs (gxx 1) (an 1) ![a,b,c] ![a,c,b] 1 fun x => by simp only [HH,Fin.prod_univ_three]; /-> x : X  ⊢ h3 (![a, b, c] 0) ((gx 1) x 0) * h3 (![a, b, c] 1) ((gx 1) x 1) * h3 (![a, b, c] 2) ((gx 1) x 2) = 1 * (h3 (![a, c, b] 0) (x 0) * h3 (![a, c, b] 1) (x 1) * h3 (![a, c, b] 2) (x 2)) -/ simp [gx,mul_right_comm]
lemma ccy (an : Anti f) (a b c) : c3 f b c a = c3 f a b c := by rw [c01 an a,c12 an]
lemma cpp (an : Anti f) {a b} (c) (h : (deg a+deg b)%2=1) : c3 f a b c = 0 := by
  have := cfs (gxx 2) (an 2) ![a,b,c] ![a,b,c] ((-1)^(deg a+deg b)) fun x => by simp [HH,h3,Fin.prod_univ_three,gx,hneg,deg]; /-> x : X  ⊢ (long) -/ ring
  --> this : cf f ![a, b, c] = sg 2 * (-1) ^ (deg a + deg b) * cf f ![a, b, c]
  rw [neg_one_pow_eq_pow_mod_two,h] at this; simp [sg] at this; unfold c3; /-> this : cf f ![a, b, c] = -cf f ![a, b, c]  ⊢ cf f ![a, b, c] = 0 -/ linarith
lemma cax {k p} (s : Par k p f) {a b c : T} (h : (a k+b k+c k+p)%2=1) : c3 f a b c = 0 := by
  have := cfs (rff k) s ![a,b,c] ![a,b,c] ((-1)^(a k+b k+c k)) fun x => by fin_cases k <;> simp [HH,h3,Fin.prod_univ_three,rf_a,hneg] <;> ring
  --> this : cf f ![a, b, c] = (-1) ^ p * (-1) ^ (a k + b k + c k) * cf f ![a, b, c]
  rw [←pow_add,add_comm,neg_one_pow_eq_pow_mod_two,h] at this; unfold c3; /-> this : cf f ![a, b, c] = (-1) ^ 1 * cf f ![a, b, c]  ⊢ cf f ![a, b, c] = 0 -/ linarith
end Q
end
end
section
open MeasureTheory Real Filter Topology Finset Numerics
noncomputable section
namespace Q
set_option maxHeartbeats 1000000
def qq (s : ℝ) := ∑ i ∈ range 41, qc i*s^i
lemma tay (j : ℕ) (y : ℝ) : ∑ k ∈ range 84, tc j k*y^k = qq ((y+j/100)^2/2)*(16.4398+3/32*(y+j/100)^3-31/6*(y+j/100))-(y+j/100) := by
  have h n (l : n<84) : ∑ k ∈ range 84, ch n k*((j:ℝ)/100)^(n-k)*y^k = (y+j/100)^n := by
    rw [add_pow,←sum_subset (range_mono (show n+1 ≤ 84 from l))]
    --> ⊢ ∑ x ∈ range (n + 1), ch n x * (↑j / 100) ^ (n - x) * y ^ x = ∑ m ∈ range (n + 1), y ^ m * (↑j / 100) ^ (n - m) * ↑(n.choose m)
    · exact sum_congr rfl fun _ _ => by unfold ch; /-> x✝ : x✝¹ ∈ range (n + 1)  ⊢ ↑(n.choose x✝¹) * (↑j / 100) ^ (n - x✝¹) * y ^ x✝¹ = y ^ x✝¹ * (↑j / 100) ^ (n - x✝¹) * ↑(n.choose x✝¹) -/ ring
    --> ⊢ ∀ x ∈ range 84, x ∉ range (n + 1) → ch n x * (↑j / 100) ^ (n - x) * y ^ x = 0
    intro k _ h; /-> k : ℕ;  a✝ : k ∈ range 84;  h : k ∉ range (n + 1)  ⊢ ch n k * (↑j / 100) ^ (n - k) * y ^ k = 0 -/ simp [ch,Nat.choose_eq_zero_of_lt (show n<k by simpa using h)]
  simp only [tc,sub_mul,sum_sub_distrib,qq,sum_mul]
  --> ⊢ ∑ x ∈ range 84, ∑ i ∈ range 41, qc i / 2 ^ i * (16.4398 * (ch (2 * i) x * (↑j / 100) ^ (2 * i - x)) + 3 / 32 * (ch (2 * i + 3) x * (↑j / 100) ^ (2 * i + 3 - x)) - 31 / 6 * (ch (2 * i + 1) x * (↑j / 100) ^ (2 * i + 1 - x))) * y ^ x - ∑ x ∈ range 84, ch 1 x * (↑j / 100) ^ (1 - x) * y ^ x = ∑ i ∈ range 41, qc i * ((y + ↑j / 100) ^ 2 / 2) ^ i * … - (y + ↑j / 100)
  rw [h 1 (by simp),pow_one,sum_comm]; congr 1
  --> ⊢ ∑ y_1 ∈ range 41, ∑ x ∈ range 84, qc y_1 / 2 ^ y_1 * (16.4398 * (ch (2 * y_1) x * (↑j / 100) ^ (2 * y_1 - x)) + 3 / 32 * (ch (2 * y_1 + 3) x * (↑j / 100) ^ (2 * y_1 + 3 - x)) - 31 / 6 * (ch (2 * y_1 + 1) x * (↑j / 100) ^ (2 * y_1 + 1 - x))) * y ^ x = …
  refine sum_congr rfl fun i l => ?_
  --> i : ℕ;  l : i ∈ range 41
  --> ⊢ ∑ x ∈ range 84, qc i / 2 ^ i * (16.4398 * (ch (2 * i) x * (↑j / 100) ^ (2 * i - x)) + 3 / 32 * (ch (2 * i + 3) x * (↑j / 100) ^ (2 * i + 3 - x)) - 31 / 6 * (ch (2 * i + 1) x * (↑j / 100) ^ (2 * i + 1 - x))) * y ^ x = …
  rw [mem_range] at l
  --> l : i < 41
  generalize y+j/100 = r at h
  --> r : ℝ;  h : ∀ n < 84, ∑ k ∈ range 84, ch n k * (↑j / 100) ^ (n - k) * y ^ k = r ^ n
  --> ⊢ … = qc i * (r ^ 2 / 2) ^ i * (16.4398 + 3 / 32 * r ^ 3 - 31 / 6 * r)
  trans qc i/2^i*(16.4398*r^(2*i)+3/32*r^(2*i+3)-31/6*r^(2*i+1))
  --> ⊢ … = qc i / 2 ^ i * (16.4398 * r ^ (2 * i) + 3 / 32 * r ^ (2 * i + 3) - 31 / 6 * r ^ (2 * i + 1))
  · rw [←h (2*i) (by omega),←h (2*i+3) (by omega),←h (2*i+1) (by omega)]
    --> ⊢ … = qc i / 2 ^ i * (16.4398 * ∑ k ∈ range 84, ch (2 * i) k * (↑j / 100) ^ (2 * i - k) * y ^ k + 3 / 32 * ∑ k ∈ range 84, ch (2 * i + 3) k * (↑j / 100) ^ (2 * i + 3 - k) * y ^ k - 31 / 6 * ∑ k ∈ range 84, ch (2 * i + 1) k * (↑j / 100) ^ (2 * i + 1 - k) * y ^ k)
    simp only [mul_sum,←sum_add_distrib,←sum_sub_distrib]
    --> ⊢ … = ∑ i_1 ∈ range 84, qc i / 2 ^ i * (16.4398 * (ch (2 * i) i_1 * (↑j / 100) ^ (2 * i - i_1) * y ^ i_1) + 3 / 32 * (ch (2 * i + 3) i_1 * (↑j / 100) ^ (2 * i + 3 - i_1) * y ^ i_1) - 31 / 6 * (ch (2 * i + 1) i_1 * (↑j / 100) ^ (2 * i + 1 - i_1) * y ^ i_1))
    exact sum_congr rfl fun _ _ => by ring
  --> ⊢ qc i / 2 ^ i * (16.4398 * r ^ (2 * i) + 3 / 32 * r ^ (2 * i + 3) - 31 / 6 * r ^ (2 * i + 1)) = …
  · rw [div_pow]; /-> ⊢ … = qc i * ((r ^ 2) ^ i / 2 ^ i) * … -/ ring
lemma qpos (F : Facts) {r : ℝ} (h : 0 ≤ r) : 0 ≤ qq (r^2/2)*(16.4398+3/32*r^3-31/6*r)-r := by
  have t j := tay j (r-j/100)
  --> t : ∀ (j : ℕ), ∑ k ∈ range 84, tc j k * (r - ↑j / 100) ^ k = qq ((r - ↑j / 100 + ↑j / 100) ^ 2 / 2) * (16.4398 + 3 / 32 * (r - ↑j / 100 + ↑j / 100) ^ 3 - 31 / 6 * (r - ↑j / 100 + ↑j / 100)) - (r - ↑j / 100 + ↑j / 100)
  simp only [sub_add_cancel] at t
  --> t : ∀ (j : ℕ), … = qq (r ^ 2 / 2) * (16.4398 + 3 / 32 * r ^ 3 - 31 / 6 * r) - r
  by_cases l : 30 ≤ r
  --> l : 30 ≤ r
  · rw [←t 3000]; /-> ⊢ 0 ≤ ∑ k ∈ range 84, tc 3000 k * (r - ↑3000 / 100) ^ k -/ exact sum_nonneg fun k h => mul_nonneg (F.1.2 k (mem_range.1 h)) (pow_nonneg (by push_cast; linarith) _)
  --> l : ¬30 ≤ r
  have a := Nat.floor_le (a:=100*r) (by positivity)
  --> a : ↑⌊100 * r⌋₊ ≤ 100 * r
  have b := Nat.lt_floor_add_one (100*r)
  --> b : 100 * r < ↑⌊100 * r⌋₊ + 1
  generalize ⌊100*r⌋₊ = j at a b
  --> j : ℕ;  a : ↑j ≤ 100 * r;  b : 100 * r < ↑j + 1
  rw [←t j,sum_range_succ',pow_zero,mul_one,add_comm]
  --> ⊢ 0 ≤ tc j 0 + ∑ k ∈ range 83, tc j (k + 1) * (r - ↑j / 100) ^ (k + 1)
  refine (F.1.1 j (by rify; linarith)).trans (add_le_add le_rfl (sum_le_sum fun k _ => ?_))
  --> k : ℕ;  x✝ : k ∈ range 83
  --> ⊢ min (tc j (k + 1)) 0 * (1 / 100) ^ (k + 1) ≤ tc j (k + 1) * (r - ↑j / 100) ^ (k + 1)
  exact (mul_le_mul_of_nonpos_left (pow_le_pow_left₀ (by linarith) (by linarith) _) (min_le_right _ _)).trans (mul_le_mul_of_nonneg_right (min_le_left _ _) (pow_nonneg (by linarith) _))
lemma wq (F : Facts) (x) (h : 0<r2 0 x) (a b : ℝ) : 2*(a*b) ≤ ww 0 x*a^2+qq (r2 0 x/2)*b^2 := by
  have l : 16.4398 ≤ lam := by rw [lam,←sqrt_inv]; /-> ⊢ 16.4398 ≤ √37e-4⁻¹ -/ exact le_sqrt_of_sq_le (by norm_num)
  obtain ⟨r,p,e⟩ : ∃ r, 0<r ∧ r2 0 x=r^2 := ⟨_,sqrt_pos.2 h,(sq_sqrt h.le).symm⟩
  rw [ww,ir,e,sqrt_sq p.le]
  --> ⊢ 2 * (a * b) ≤ (lam * r⁻¹ + (3 / 32 * r ^ 2 - 31 / 6)) * a ^ 2 + qq (r ^ 2 / 2) * b ^ 2
  have k := qpos F p.le
  --> k : 0 ≤ qq (r ^ 2 / 2) * (16.4398 + 3 / 32 * r ^ 3 - 31 / 6 * r) - r
  have w : 0<16.4398+3/32*r^3-31/6*r := by nlinarith [mul_nonneg p.le (sq_nonneg (r-4.3)),sq_nonneg (r-4.3)]
  have u : 16.4398+3/32*r^3-31/6*r ≤ (lam*r⁻¹+(3/32*r^2-31/6))*r := by rw [add_mul,inv_mul_cancel_right₀ p.ne']; /-> ⊢ 16.4398 + 3 / 32 * r ^ 3 - 31 / 6 * r ≤ lam + (3 / 32 * r ^ 2 - 31 / 6) * r -/ linarith
  generalize 16.4398+3/32*r^3-31/6*r = v at *
  --> v : ℝ;  k : 0 ≤ qq (r ^ 2 / 2) * v - r;  w : 0 < v
  --> u : v ≤ (lam * r⁻¹ + (3 / 32 * r ^ 2 - 31 / 6)) * r
  generalize lam*r⁻¹+(3/32*r^2-31/6) = W at *
  --> W : ℝ;  u : v ≤ W * r  ⊢ 2 * (a * b) ≤ W * a ^ 2 + qq (r ^ 2 / 2) * b ^ 2
  generalize qq _ = q at *
  --> q : ℝ;  k : 0 ≤ q * v - r  ⊢ 2 * (a * b) ≤ W * a ^ 2 + q * b ^ 2
  have q0 : 0<q := by by_contra z; /-> z : ¬0 < q  ⊢ False -/ nlinarith
  have : 1 ≤ q*W := by by_contra z; /-> z : ¬1 ≤ q * W  ⊢ False -/ nlinarith
  apply le_of_mul_le_mul_left _ q0
  --> ⊢ q * (2 * (a * b)) ≤ q * (W * a ^ 2 + q * b ^ 2)
  nlinarith [sq_nonneg (a-q*b),sq_nonneg a]
def ev (i : ℕ) : T := fun k => en i k
def iv (a : T) := ix (a 0) (a 1) (a 2)
lemma dge (i) : dg i = deg (ev i) := rfl
lemma fie (i) : fi i = (f3 (ev i))⁻¹ := by simp [fi,f3,Fin.prod_univ_three,ev]
lemma dle (a : T) (k) : a k ≤ deg a := by unfold deg; fin_cases k <;> simp <;> omega
lemma dadd (a b : T) : deg (a+b) = deg a+deg b := by simp [deg]; omega
lemma ive (F : Facts) {i} (h : i<560) : iv (ev i) = i := F.2.1.1 i h
lemma evi (F : Facts) {i j} (h : i<560) (k : j<560) : ev i=ev j ↔ i=j := ⟨fun e => by rw [←ive F h,e,ive F k],congrArg _⟩
lemma zle (F : Facts) {i m} (h : m<14) (k : i ∈ range (zz m)) : i<560 ∧ dg i ≤ m :=
  ⟨(mem_range.1 k).trans_le (F.2.1.2.1 m h).1,(F.2.1.2.1 m h).2 i (mem_range.1 k)⟩
lemma eiv (F : Facts) {a m} (h : m<14) (k : deg a ≤ m) : iv a ∈ range (zz m) ∧ ev (iv a)=a := by
  unfold deg at k
  --> k : a 0 + a 1 + a 2 ≤ m
  obtain ⟨p,q,r,s⟩ := (F.2.1.2.2 m h (a 0) (by omega) (a 1) (by omega) (a 2) (by omega)).resolve_left (by omega)
  --> p : ix (a 0) (a 1) (a 2) < zz m;  q : en (ix (a 0) (a 1) (a 2)) 0 = a 0
  --> r : en (ix (a 0) (a 1) (a 2)) 1 = a 1;  s : en (ix (a 0) (a 1) (a 2)) 2 = a 2
  exact ⟨mem_range.2 p,by ext k; /-> k : Fin 3  ⊢ ev (iv a) k = a k -/ fin_cases k <;> assumption⟩
lemma top14 (P) : top P<14 := by unfold top; /-> ⊢ 12 + (P + P / 2 + P / 4) % 2 < 14 -/ omega
lemma hRR (i j) (h : dg i<14) : ∫ u, qq (n2 u)*(h3 (ev i) u*h3 (ev j) u) = RR i j := by
  have z (a b c : ℕ) (l : a+b+c<41) : HI (fun u : V => ∏ k, u k^(2*![a,b,c] k)*(hh (ev i k) (u k)*hh (ev j k) (u k))) (∏ k, XX (2*![a,b,c] k) (ev i k) (ev j k)) := by
    have t k := hX (2*![a,b,c] k) (ev i k) (ev j k) (by have := dle (ev i) k; have : _ ≤ a+b+c := dle ![a,b,c] k; rw [dge] at h; /-> h : deg (ev i) < 14;  k : Fin (Nat.succ 0).succ.succ;  this✝ : ev i k ≤ deg (ev i);  this : ![a, b, c] k ≤ a + b + c  ⊢ ev i k + 2 * ![a, b, c] k ≤ 95 -/ omega)
    --> t : ∀ (k : Fin (Nat.succ 0).succ.succ), HI (fun t => t ^ (2 * ![a, b, c] k) * (hh (ev i k) t * hh (ev j k) t)) (XX (2 * ![a, b, c] k) (ev i k) (ev j k))
    exact ⟨Integrable.fintype_prod fun k => (t k).1,(integral_fintype_prod_volume_eq_prod fun k (t:ℝ) => t^(2*![a,b,c] k)*(hh (ev i k) t*hh (ev j k) t)).trans (prod_congr rfl fun k _ => (t k).2)⟩
  refine ((HI.sum (s:=range 41) fun l h => (HI.sum (s:=range (l+1)) fun a h => (HI.sum (s:=range (l-a+1)) fun b h => (z a b (l-a-b) (by simp only [mem_range] at *; omega)).c (ch (l-a) b)).c (ch l a)).c (qc l)).to (fun u => ?_) ?_).2
  --> u : V
  --> ⊢ … = ∑ i_1 ∈ range 41, qc i_1 * ∑ i_2 ∈ range (i_1 + 1), ch i_1 i_2 * ∑ i_3 ∈ range (i_1 - i_2 + 1), ch (i_1 - i_2) i_3 * ∏ k, u k ^ (2 * ![i_2, i_3, i_1 - i_2 - i_3] k) * (hh (ev i k) (u k) * hh (ev j k) (u k))
  · simp only [qq,n2,add_assoc,add_pow,sum_mul,mul_sum]
    --> ⊢ ∑ x ∈ range 41, ∑ x_1 ∈ range (x + 1), ∑ i_1 ∈ range (x - x_1 + 1), qc x * ((u 0 ^ 2) ^ x_1 * ((u 1 ^ 2) ^ i_1 * (u 2 ^ 2) ^ (x - x_1 - i_1) * ↑((x - x_1).choose i_1)) * ↑(x.choose x_1)) * (h3 (ev i) u * h3 (ev j) u) = ∑ x ∈ range 41, ∑ x_1 ∈ range (x + 1), ∑ i_1 ∈ range (x - x_1 + 1), qc x * (ch x x_1 * (ch (x - x_1) i_1 * ∏ k, u k ^ (2 * ![x_1, i_1, x - x_1 - i_1] k) * …))
    iterate 3 refine sum_congr rfl fun _ _ => ?_
    --> x✝⁴ : x✝⁵ ∈ range 41;  x✝² : x✝³ ∈ range (x✝⁵ + 1);  x✝ : x✝¹ ∈ range (x✝⁵ - x✝³ + 1)
    --> ⊢ qc x✝⁵ * ((u 0 ^ 2) ^ x✝³ * ((u 1 ^ 2) ^ x✝¹ * (u 2 ^ 2) ^ (x✝⁵ - x✝³ - x✝¹) * ↑((x✝⁵ - x✝³).choose x✝¹)) * ↑(x✝⁵.choose x✝³)) * (h3 (ev i) u * h3 (ev j) u) = qc x✝⁵ * (ch x✝⁵ x✝³ * (ch (x✝⁵ - x✝³) x✝¹ * ∏ k, u k ^ (2 * ![x✝³, x✝¹, x✝⁵ - x✝³ - x✝¹] k) * …))
    simp [h3,Fin.prod_univ_three,ch]; /-> ⊢ … * (hh (ev i 0) (u 0) * hh (ev i 1) (u 1) * hh (ev i 2) (u 2) * (hh (ev j 0) (u 0) * hh (ev j 1) (u 1) * hh (ev j 2) (u 2))) = qc x✝⁵ * (↑(x✝⁵.choose x✝³) * (↑((x✝⁵ - x✝³).choose x✝¹) * (u 0 ^ (2 * x✝³) * (hh (ev i 0) (u 0) * hh (ev j 0) (u 0)) * (u 1 ^ (2 * x✝¹) * (hh (ev i 1) (u 1) * hh (ev j 1) (u 1))) * (u 2 ^ (2 * (x✝⁵ - x✝³ - x✝¹)) * (hh (ev i 2) (u 2) * hh (ev j 2) (u 2)))))) -/ ring
  --> ⊢ RR i j = ∑ i_1 ∈ range 41, qc i_1 * ∑ i_2 ∈ range (i_1 + 1), ch i_1 i_2 * ∑ i_3 ∈ range (i_1 - i_2 + 1), ch (i_1 - i_2) i_3 * ∏ k, XX (2 * ![i_2, i_3, i_1 - i_2 - i_3] k) (ev i k) (ev j k)
  · simp only [RR,X2,mul_sum]
    --> ⊢ ∑ x ∈ range 41, ∑ x_1 ∈ range (x + 1), ∑ i_1 ∈ range (x - x_1 + 1), qc x * (ch x x_1 * (XX (2 * x_1) (en i 0) (en j 0) * (ch (x - x_1) i_1 * (XX (2 * i_1) (en i 1) (en j 1) * XX (2 * (x - x_1 - i_1)) (en i 2) (en j 2))))) = ∑ x ∈ range 41, ∑ x_1 ∈ range (x + 1), ∑ i_1 ∈ range (x - x_1 + 1), qc x * (ch x x_1 * (ch (x - x_1) i_1 * ∏ k, XX (2 * ![x_1, i_1, x - x_1 - i_1] k) (ev i k) (ev j k)))
    iterate 3 refine sum_congr rfl fun _ _ => ?_
    --> x✝⁴ : x✝⁵ ∈ range 41;  x✝² : x✝³ ∈ range (x✝⁵ + 1);  x✝ : x✝¹ ∈ range (x✝⁵ - x✝³ + 1)
    --> ⊢ qc x✝⁵ * (ch x✝⁵ x✝³ * (XX (2 * x✝³) (en i 0) (en j 0) * (ch (x✝⁵ - x✝³) x✝¹ * (XX (2 * x✝¹) (en i 1) (en j 1) * XX (2 * (x✝⁵ - x✝³ - x✝¹)) (en i 2) (en j 2))))) = qc x✝⁵ * (ch x✝⁵ x✝³ * (ch (x✝⁵ - x✝³) x✝¹ * ∏ k, XX (2 * ![x✝³, x✝¹, x✝⁵ - x✝³ - x✝¹] k) (ev i k) (ev j k)))
    congr 2; simp [Fin.prod_univ_three,ev]; /-> ⊢ XX (2 * x✝³) (en i 0) (en j 0) * … = ch (x✝⁵ - x✝³) x✝¹ * (XX (2 * x✝³) (en i 0) (en j 0) * XX (2 * x✝¹) (en i 1) (en j 1) * XX (2 * (x✝⁵ - x✝³ - x✝¹)) (en i 2) (en j 2)) -/ ring
lemma pqq : Pol fun x : X => qq (n2 (x 0)) := by unfold qq n2; /-> ⊢ Pol fun x => ∑ i ∈ range 41, qc i * (x 0 0 ^ 2 + x 0 1 ^ 2 + x 0 2 ^ 2) ^ i -/ pol
lemma gram (i j s c s' c') (h : dg i<14) : HI (fun x => qq (n2 (x 0))*(HH ![ev i,s,c] x*HH ![ev j,s',c'] x)) (if c=c' ∧ s=s' then RR i j*f3 s*f3 c else 0) := by
  refine ⟨(((Hg _).r.mul (Hg _).r).pol pqq).i,(Eq.trans (ic fun x => ?_) (integral_fintype_prod_volume_eq_prod (E:=fun _ => V) ![fun u => qq (n2 u)*(h3 (ev i) u*h3 (ev j) u),fun u => h3 s u*h3 s' u,fun u => h3 c u*h3 c' u])).trans ?_⟩
  --> x : Fin (Nat.succ 0).succ.succ → V
  --> ⊢ … = ∏ i_1, ![fun u => qq (n2 u) * (h3 (ev i) u * h3 (ev j) u), fun u => h3 s u * h3 s' u, fun u => h3 c u * h3 c' u] i_1 (x i_1)
  · simp [HH,Fin.prod_univ_three]; /-> ⊢ qq (n2 (x 0)) * (h3 (ev i) (x 0) * h3 s (x 1) * h3 c (x 2) * (h3 (ev j) (x 0) * h3 s' (x 1) * h3 c' (x 2))) = qq (n2 (x 0)) * (h3 (ev i) (x 0) * h3 (ev j) (x 0)) * (h3 s (x 1) * h3 s' (x 1)) * (h3 c (x 2) * h3 c' (x 2)) -/ ring
  --> ⊢ ∏ i_1, ∫ (x : V), ![fun u => qq (n2 u) * (h3 (ev i) u * h3 (ev j) u), fun u => h3 s u * h3 s' u, fun u => h3 c u * h3 c' u] i_1 x = if c = c' ∧ s = s' then RR i j * f3 s * f3 c else 0
  · simp [Fin.prod_univ_three,o3,hRR i j h,ite_and]
def ro : X →ₗ[ℝ] X where
  toFun x := ![fun k => (x 0 k+x 1 k)/√2,fun k => (x 0 k-x 1 k)/√2,x 2]
  map_add' _ _ := by ext j k; /-> j : Fin (Nat.succ 2);  k : Fin 3  ⊢ ![fun k => ((x✝¹ + x✝) 0 k + (x✝¹ + x✝) 1 k) / √2, fun k => ((x✝¹ + x✝) 0 k - (x✝¹ + x✝) 1 k) / √2, (x✝¹ + x✝) 2] j k = (![fun k => (x✝¹ 0 k + x✝¹ 1 k) / √2, fun k => (x✝¹ 0 k - x✝¹ 1 k) / √2, x✝¹ 2] + ![fun k => (x✝ 0 k + x✝ 1 k) / √2, fun k => (x✝ 0 k - x✝ 1 k) / √2, x✝ 2]) j k -/ fin_cases j <;> simp <;> ring
  map_smul' _ _ := by ext j k; /-> j : Fin (Nat.succ 2);  k : Fin 3  ⊢ ![fun k => ((x✝¹ • x✝) 0 k + (x✝¹ • x✝) 1 k) / √2, fun k => ((x✝¹ • x✝) 0 k - (x✝¹ • x✝) 1 k) / √2, (x✝¹ • x✝) 2] j k = ((RingHom.id ℝ) x✝¹ • ![fun k => (x✝ 0 k + x✝ 1 k) / √2, fun k => (x✝ 0 k - x✝ 1 k) / √2, x✝ 2]) j k -/ fin_cases j <;> simp <;> ring
lemma roo (x) : ro (ro x)=x := by ext j k; /-> j k : Fin 3  ⊢ ro (ro x) j k = x j k -/ fin_cases j <;> simp [ro] <;> field_simp <;> rw [s22] <;> ring
lemma Rap.ro {f} (r : Rap f) : Rap fun x => f (ro x) := r.comp Q.ro (Function.Involutive.injective roo)
variable {f : X → ℝ}
def dd (f : X → ℝ) (n s c : T) := ∫ x, f x*HH ![n,s,c] (ro x)
lemma bes1 (F : Facts) (r : Rap f) {g} (t : Rap g) : 2*(∫ x, f x*g (ro x))-∫ x, qq (n2 (x 0))*(g x*g x) ≤ ∫ x, ww 0 x*f x^2 := by
  have h := (hi (www 0 _ r.sq)).add ((t.mul t).pol pqq).ro.h
  --> h : HI (fun x => ww 0 x * f x ^ 2 + qq (n2 (ro x 0)) * (g (ro x) * g (ro x))) ((∫ (x : X), ww 0 x * f x ^ 2) + ∫ (x : X), qq (n2 (ro x 0)) * (g (ro x) * g (ro x)))
  rw [sub_le_iff_le_add,←chi ro roo fun x => qq (n2 (x 0))*(g x*g x),←h.2,←integral_const_mul]
  --> ⊢ ∫ (a : X), 2 * (f a * g (ro a)) ≤ ∫ (x : X), (fun x => ww 0 x * f x ^ 2 + qq (n2 (ro x 0)) * (g (ro x) * g (ro x))) x
  refine integral_mono_ae ((r.mul t.ro).c 2).i h.1 ?_
  --> ⊢ (fun a => 2 * (f a * g (ro a))) ≤ᵐ[volume] fun x => …
  filter_upwards [r2ae 0] with x h
  --> x : X;  h : 0 < r2 0 x
  --> ⊢ 2 * (f x * g (ro x)) ≤ ww 0 x * f x ^ 2 + qq (n2 (ro x 0)) * (g (ro x) * g (ro x))
  rw [show n2 (ro x 0) = r2 0 x/2 by simp [ro,n2,r2,ws,div_pow]; ring,←pow_two]
  --> ⊢ 2 * (f x * g (ro x)) ≤ ww 0 x * f x ^ 2 + qq (r2 0 x / 2) * g (ro x) ^ 2
  exact wq F x h _ _
lemma comm4 {α β : Type*} (s t : Finset α) (u v : Finset β) (f : α → α → β → β → ℝ) : ∑ a ∈ s, ∑ b ∈ t, ∑ c ∈ u, ∑ d ∈ v, f a b c d = ∑ c ∈ u, ∑ d ∈ v, ∑ a ∈ s, ∑ b ∈ t, f a b c d := by
  simpa only [sum_product] using sum_comm (s:=s×ˢt) (t:=u×ˢv) (f:=fun a b => f a.1 a.2 b.1 b.2)
def QA (m) (d : ℕ → ℝ) := ∑ i ∈ range (zz m), ∑ j ∈ range (zz m), d i*d j*AA m i j
def yv (m) (d : ℕ → ℝ) (i) := ∑ j ∈ range (zz m), YY m i j*d j
lemma QAe (m d) : QA m d = 2*∑ i ∈ range (zz m), yv m d i*d i-∑ i ∈ range (zz m), ∑ j ∈ range (zz m), (yv m d i*yv m d j)*RR i j := by
  simp only [yv,sum_mul_sum]; simp only [sum_mul]; rw [comm4]
  --> ⊢ QA m d = 2 * ∑ x ∈ range (zz m), ∑ i ∈ range (zz m), YY m x i * d i * d x - ∑ c ∈ range (zz m), ∑ d_1 ∈ range (zz m), ∑ a ∈ range (zz m), ∑ b ∈ range (zz m), YY m a c * d c * (YY m b d_1 * d d_1) * RR a b
  simp only [mul_sum,←sum_sub_distrib,QA]
  --> ⊢ ∑ i ∈ range (zz m), ∑ j ∈ range (zz m), d i * d j * AA m i j = ∑ x ∈ range (zz m), ∑ x_1 ∈ range (zz m), (2 * (YY m x x_1 * d x_1 * d x) - ∑ a ∈ range (zz m), ∑ b ∈ range (zz m), YY m a x * d x * (YY m b x_1 * d x_1) * RR a b)
  refine sum_congr rfl fun i a => sum_congr rfl fun j b => ?_
  --> i : ℕ;  a : i ∈ range (zz m);  j : ℕ;  b : j ∈ range (zz m)
  --> ⊢ d i * d j * AA m i j = 2 * (YY m i j * d j * d i) - ∑ a ∈ range (zz m), ∑ b ∈ range (zz m), YY m a i * d i * (YY m b j * d j) * RR a b
  rw [mem_range] at a b
  --> a : i < zz m;  b : j < zz m
  rw [AA,if_pos ⟨a,b⟩,mul_sub,mul_sum]; congr 1; /-> ⊢ d i * d j * (2 * YY m i j) = 2 * (YY m i j * d j * d i) -/ ring
  --> ⊢ ∑ i_1 ∈ range (zz m), d i * d j * (YY m i_1 i * RY m i_1 j) = …
  refine sum_congr rfl fun k c => ?_
  --> k : ℕ;  c : k ∈ range (zz m)
  --> ⊢ d i * d j * (YY m k i * RY m k j) = ∑ b ∈ range (zz m), YY m k i * d i * (YY m b j * d j) * RR k b
  rw [RY,if_pos ⟨mem_range.1 c,b⟩,mul_sum,mul_sum]; /-> ⊢ ∑ i_1 ∈ range (zz m), d i * d j * (YY m k i * (RR k i_1 * YY m i_1 j)) = … -/ exact sum_congr rfl fun _ _ => by ring
lemma bes (F : Facts) (r : Rap f) {N} (hN : N<14) : ∑ c ∈ range (zz N), ∑ s ∈ range (zz (N-dg c)), fi c*fi s*QA (N-dg c-dg s) (fun i => dd f (ev i) (ev s) (ev c)) ≤ ∫ x, ww 0 x*f x^2 := by
  rw [sum_sigma']
  --> ⊢ (∑ x ∈ (range (zz N)).sigma fun c => range (zz (N - dg c)), fi x.fst * fi x.snd * QA (N - dg x.fst - dg x.snd) fun i => dd f (ev i) (ev x.snd) (ev x.fst)) ≤ ∫ (x : X), ww 0 x * f x ^ 2
  set S := (range (zz N)).sigma fun c => range (zz (N-dg c))
  --> ⊢ (∑ x ∈ S, …) ≤ ∫ (x : X), ww 0 x * f x ^ 2
  let m (a : (_:ℕ)×ℕ) := N-dg a.1-dg a.2
  let y a i := fi a.1*fi a.2*yv (m a) (fun i => dd f (ev i) (ev a.2) (ev a.1)) i
  refine le_trans (le_of_eq ?_) (bes1 F r (Rap.sum (s:=S) fun a _ => Rap.sum (s:=range (zz (m a))) fun i _ => (Hg ![ev i,ev a.2,ev a.1]).r.c (y a i)))
  --> ⊢ … = (2 * ∫ (x : X), f x * ∑ i ∈ S, ∑ i_1 ∈ range (zz (m i)), y i i_1 * HH ![ev i_1, ev i.snd, ev i.fst] (ro x)) - ∫ (x : X), qq (n2 (x 0)) * ((∑ i ∈ S, ∑ i_1 ∈ range (zz (m i)), y i i_1 * HH ![ev i_1, ev i.snd, ev i.fst] x) * ∑ i ∈ S, ∑ i_1 ∈ range (zz (m i)), y i i_1 * HH ![ev i_1, ev i.snd, ev i.fst] x)
  rw [(HI.sum (s:=S) fun a _ => HI.sum (s:=range (zz (m a))) fun i _ => (r.mul (Hg ![ev i,ev a.2,ev a.1]).r.ro).h.c (y a i)).eq,
    (HI.sum (s:=S) fun a _ => HI.sum (s:=S) fun b _ => HI.sum (s:=range (zz (m a))) fun i h => HI.sum (s:=range (zz (m b))) fun j _ => (gram i j (ev a.2) (ev a.1) (ev b.2) (ev b.1) (by have := zle F (by dsimp only [m]; omega) h; dsimp only [m] at this; omega)).c (y a i*y b j)).eq (g:=fun x => qq _*_)]
  --> ⊢ … = (2 * ∑ i ∈ S, ∑ i_1 ∈ range (zz (m i)), y i i_1 * ∫ (x : X), f x * …) - ∑ i ∈ S, ∑ i_1 ∈ S, ∑ i_2 ∈ range (zz (m i)), ∑ i_3 ∈ range (zz (m i_1)), y i i_2 * y i_1 i_3 * if ev i.fst = ev i_1.fst ∧ ev i.snd = ev i_1.snd then RR i_2 i_3 * f3 (ev i.snd) * f3 (ev i.fst) else 0
  · rw [mul_sum,←sum_sub_distrib]; refine sum_congr rfl fun a h => ?_
    --> a : (_ : ℕ) × ℕ;  h : a ∈ S
    --> ⊢ (fi a.fst * fi a.snd * QA (N - dg a.fst - dg a.snd) fun i => dd f (ev i) (ev a.snd) (ev a.fst)) = (2 * ∑ i ∈ range (zz (m a)), y a i * ∫ (x : X), f x * HH ![ev i, ev a.snd, ev a.fst] (ro x)) - ∑ i ∈ S, ∑ i_1 ∈ range (zz (m a)), ∑ i_2 ∈ range (zz (m i)), y a i_1 * y i i_2 * if ev a.fst = ev i.fst ∧ ev a.snd = ev i.snd then RR i_1 i_2 * f3 (ev a.snd) * f3 (ev a.fst) else 0
    rw [sum_eq_single_of_mem a h,QAe,mul_sub]
    · simp only [mul_sum,and_self,if_true]; congr 1
      --> ⊢ ∑ i ∈ range (zz (N - dg a.fst - dg a.snd)), fi a.fst * fi a.snd * (2 * (yv (N - dg a.fst - dg a.snd) (fun i => dd f (ev i) (ev a.snd) (ev a.fst)) i * dd f (ev i) (ev a.snd) (ev a.fst))) = ∑ i ∈ range (zz (m a)), 2 * (y a i * …)
      · exact sum_congr rfl fun _ _ => by simp only [y,m,dd]; /-> x✝ : x✝¹ ∈ range (zz (m a))  ⊢ fi a.fst * fi a.snd * (2 * (yv (N - dg a.fst - dg a.snd) (fun i => …) x✝¹ * ∫ (x : X), f x * HH ![ev x✝¹, ev a.snd, ev a.fst] (ro x))) = 2 * (fi a.fst * fi a.snd * yv (N - dg a.fst - dg a.snd) (fun i => ∫ (x : X), f x * HH ![ev i, ev a.snd, ev a.fst] (ro x)) x✝¹ * ∫ (x : X), f x * HH ![ev x✝¹, ev a.snd, ev a.fst] (ro x)) -/ ring
      --> ⊢ ∑ x ∈ range (zz (N - dg a.fst - dg a.snd)), ∑ i ∈ range (zz (N - dg a.fst - dg a.snd)), fi a.fst * fi a.snd * (yv (N - dg a.fst - dg a.snd) (fun i => dd f (ev i) (ev a.snd) (ev a.fst)) x * yv (N - dg a.fst - dg a.snd) (fun i => dd f (ev i) (ev a.snd) (ev a.fst)) i * RR x i) = ∑ x ∈ range (zz (m a)), ∑ x_1 ∈ range (zz (m a)), y a x * y a x_1 * (RR x x_1 * f3 (ev a.snd) * f3 (ev a.fst))
      refine sum_congr rfl fun _ _ => sum_congr rfl fun _ _ => ?_
      --> x✝² : x✝³ ∈ range (zz (m a));  x✝ : x✝¹ ∈ range (zz (m a))
      --> ⊢ fi a.fst * fi a.snd * (yv (N - dg a.fst - dg a.snd) … x✝³ * yv (N - dg a.fst - dg a.snd) … x✝¹ * RR x✝³ x✝¹) = y a x✝³ * y a x✝¹ * (RR x✝³ x✝¹ * f3 (ev a.snd) * f3 (ev a.fst))
      have := f3p (ev a.1); have := f3p (ev a.2)
      --> this✝ : 0 < f3 (ev a.fst);  this : 0 < f3 (ev a.snd)
      simp only [y,m,fie]; /-> ⊢ (f3 (ev a.fst))⁻¹ * (f3 (ev a.snd))⁻¹ * … = (f3 (ev a.fst))⁻¹ * (f3 (ev a.snd))⁻¹ * yv (N - dg a.fst - dg a.snd) (fun i => dd f (ev i) (ev a.snd) (ev a.fst)) x✝³ * ((f3 (ev a.fst))⁻¹ * (f3 (ev a.snd))⁻¹ * yv (N - dg a.fst - dg a.snd) (fun i => dd f (ev i) (ev a.snd) (ev a.fst)) x✝¹) * … -/ field_simp
    --> ⊢ ∀ b ∈ S, b ≠ a → (∑ i ∈ range (zz (m a)), ∑ i_1 ∈ range (zz (m b)), y a i * y b i_1 * if ev a.fst = ev b.fst ∧ ev a.snd = ev b.snd then RR i i_1 * f3 (ev a.snd) * f3 (ev a.fst) else 0) = 0
    intro b k n
    --> b : (_ : ℕ) × ℕ;  k : b ∈ S;  n : b ≠ a
    have h := mem_sigma.1 h; have k := mem_sigma.1 k
    --> h : a.fst ∈ range (zz N) ∧ a.snd ∈ range (zz (N - dg a.fst))
    --> k : b.fst ∈ range (zz N) ∧ b.snd ∈ range (zz (N - dg b.fst))
    have : ¬(ev a.1=ev b.1 ∧ ev a.2=ev b.2) := by
      rw [evi F (zle F hN h.1).1 (zle F hN k.1).1,evi F (zle F (by omega) h.2).1 (zle F (by omega) k.2).1]
      --> ⊢ ¬(a.fst = b.fst ∧ a.snd = b.snd)
      exact fun e => n (Sigma.ext e.1.symm (heq_of_eq e.2.symm))
    simp only [if_neg this,mul_zero,sum_const_zero]
  --> ⊢ ∀ (x : X), … = ∑ i ∈ S, ∑ i_1 ∈ S, ∑ i_2 ∈ range (zz (m i)), ∑ i_3 ∈ range (zz (m i_1)), y i i_2 * y i_1 i_3 * (qq (n2 (x 0)) * (HH ![ev i_2, ev i.snd, ev i.fst] x * HH ![ev i_3, ev i_1.snd, ev i_1.fst] x))
  · intro x; simp only [sum_mul_sum]; simp only [mul_sum]
    --> x : X
    --> ⊢ ∑ x_1 ∈ S, ∑ x_2 ∈ S, ∑ x_3 ∈ range (zz (m x_1)), ∑ i ∈ range (zz (m x_2)), qq (n2 (x 0)) * (y x_1 x_3 * HH ![ev x_3, ev x_1.snd, ev x_1.fst] x * (y x_2 i * HH ![ev i, ev x_2.snd, ev x_2.fst] x)) = …
    iterate 4 refine sum_congr rfl fun _ _ => ?_
    --> x✝⁷ : (_ : ℕ) × ℕ;  x✝⁶ : x✝⁷ ∈ S;  x✝⁵ : (_ : ℕ) × ℕ;  x✝⁴ : x✝⁵ ∈ S;  x✝² : x✝³ ∈ range (zz (m x✝⁷))
    --> x✝ : x✝¹ ∈ range (zz (m x✝⁵))
    --> ⊢ qq (n2 (x 0)) * (y x✝⁷ x✝³ * HH ![ev x✝³, ev x✝⁷.snd, ev x✝⁷.fst] x * (y x✝⁵ x✝¹ * HH ![ev x✝¹, ev x✝⁵.snd, ev x✝⁵.fst] x)) = y x✝⁷ x✝³ * y x✝⁵ x✝¹ * (qq (n2 (x 0)) * (HH ![ev x✝³, ev x✝⁷.snd, ev x✝⁷.fst] x * HH ![ev x✝¹, ev x✝⁵.snd, ev x✝⁵.fst] x))
    ring
  --> ⊢ ∀ (x : X), … = ∑ i ∈ S, ∑ i_1 ∈ range (zz (m i)), y i i_1 * (f x * HH ![ev i_1, ev i.snd, ev i.fst] (ro x))
  · intro x; /-> x : X -/ simp only [mul_sum,mul_left_comm (f x)]
def R3 (n s a : T) := ∏ k, Ro (n k) (s k) (a k)
def box (n : T) := Fintype.piFinset fun k => range (n k+1)
lemma mbox (a n : T) : a ∈ box n ↔ a ≤ n := by simp [box,Pi.le_def]
lemma dde (r : Rap f) (n s c) : dd f n s c = ∑ a ∈ box (n+s), R3 n s a*c3 f a (n+s-a) c := by
  refine (HI.sum fun a _ => (cfh r _).c _).eq fun x => ?_
  --> x : X  ⊢ f x * HH ![n, s, c] (ro x) = ∑ i ∈ box (n + s), R3 n s i * (f x * HH ![i, n + s - i, c] x)
  have : h3 n (ro x 0)*h3 s (ro x 1) = _ := prod_mul_distrib.symm.trans (prod_congr rfl fun k _ => hrot (n k) (s k) (x 0 k) (x 1 k))
  --> this : h3 n (ro x 0) * h3 s (ro x 1) = ∏ k, ∑ i ∈ range (n k + s k + 1), Ro (n k) (s k) i * (hh i (x 0 k) * hh (n k + s k - i) (x 1 k))
  rw [HH,Fin.prod_univ_three]
  --> ⊢ f x * (h3 (![n, s, c] 0) (ro x 0) * h3 (![n, s, c] 1) (ro x 1) * h3 (![n, s, c] 2) (ro x 2)) = …
  change f x*(h3 n (ro x 0)*h3 s (ro x 1)*h3 c (x 2)) = _
  --> ⊢ f x * (h3 n (ro x 0) * h3 s (ro x 1) * h3 c (x 2)) = …
  rw [this,prod_univ_sum,sum_mul,mul_sum]
  --> ⊢ ∑ i ∈ Fintype.piFinset fun k => range (n k + s k + 1), f x * ((∏ i_1, Ro (n i_1) (s i_1) (i i_1) * (hh (i i_1) (x 0 i_1) * hh (n i_1 + s i_1 - i i_1) (x 1 i_1))) * h3 c (x 2)) = …
  refine sum_congr rfl fun a _ => ?_
  --> a : Fin 3 → ℕ;  x✝ : a ∈ box (n + s)
  --> ⊢ f x * ((∏ i, Ro (n i) (s i) (a i) * (hh (a i) (x 0 i) * hh (n i + s i - a i) (x 1 i))) * h3 c (x 2)) = R3 n s a * (f x * HH ![a, n + s - a, c] x)
  simp [HH,h3,R3,Fin.prod_univ_three]; ring
def KK (P) := range (nb P) ×ˢ range 3
def tA (P) (k : ℕ×ℕ) := tt P k.1 k.2
def tB (P) (k : ℕ×ℕ) := tt P k.1 ((k.2+1)%3)
def tC (P) (k : ℕ×ℕ) := tt P k.1 ((k.2+2)%3)
def vv (f P I) := c3 f (ev (tt P I 0)) (ev (tt P I 1)) (ev (tt P I 2))
abbrev Is (P k) (a b c : T) := ev (tA P k)=a ∧ ev (tB P k)=b ∧ ev (tC P k)=c
variable {P : ℕ}
lemma kf (F : Facts) (p : P<8) {k} (h : k ∈ KK P) : tA P k<560 ∧ tB P k<560 ∧ tC P k<560 ∧ dg (tA P k)+dg (tB P k)+dg (tC P k) ≤ top P := by
  simp only [KK,mem_product,mem_range] at h
  --> h : k.1 < nb P ∧ k.2 < 3
  have z := F.2.2.1 P p k.1 h.1
  --> z : ∀ p < 3, tt P k.1 p < 560 ∧ dg (tt P k.1 p) + dg (tt P k.1 ((p + 1) % 3)) + dg (tt P k.1 ((p + 2) % 3)) ≤ top P
  exact ⟨(z _ h.2).1,(z _ (by omega)).1,(z _ (by omega)).1,(z _ h.2).2⟩
lemma kv (an : Anti f) {k} (h : k ∈ KK P) : c3 f (ev (tA P k)) (ev (tB P k)) (ev (tC P k)) = vv f P k.1 := by
  obtain ⟨I,p⟩ := k
  --> I p : ℕ;  h : (I, p) ∈ KK P
  --> ⊢ c3 f (ev (tA P (I, p))) (ev (tB P (I, p))) (ev (tC P (I, p))) = vv f P (I, p).1
  have : p<3 := mem_range.1 (mem_product.1 h).2
  interval_cases p
  --> h : (I, 0) ∈ KK P;  this : 0 < 3
  --> ⊢ c3 f (ev (tA P (I, 0))) (ev (tB P (I, 0))) (ev (tC P (I, 0))) = vv f P (I, 0).1
  all_goals simp only [tA,tB,tC,vv,Nat.reduceAdd,Nat.reduceMod]
  --> h : (I, 1) ∈ KK P;  this : 1 < 3
  --> ⊢ c3 f (ev (tt P I 1)) (ev (tt P I 2)) (ev (tt P I 0)) = c3 f (ev (tt P I 0)) (ev (tt P I 1)) (ev (tt P I 2))
  exacts [ccy an _ _ _,(ccy an _ _ _).symm]
def NN (P : ℕ) (a b c : T) : ℝ := ∑ k ∈ KK P, ((if Is P k a b c then 1 else 0)+if Is P k b a c then 1 else 0)
lemma NN1 (F : Facts) (p : P<8) (an : Anti f) (se : Sec P f) {a b c} (d : deg a+deg b+deg c ≤ top P) : c3 f a b c*NN P a b c = c3 f a b c := by
  have t := top14 P
  --> t : top P < 14
  have ex a (h : deg a ≤ top P) : ∃ i<560, ev i=a := ⟨_,(zle F t (eiv F t h).1).1,(eiv F t h).2⟩
  obtain ⟨a,ha,rfl⟩ := ex a (by omega)
  --> a : ℕ;  ha : a < 560;  d : deg (ev a) + deg b + deg c ≤ top P
  --> ⊢ c3 f (ev a) b c * NN P (ev a) b c = c3 f (ev a) b c
  obtain ⟨b,hb,rfl⟩ := ex b (by omega)
  --> b : ℕ;  hb : b < 560;  d : deg (ev a) + deg (ev b) + deg c ≤ top P
  --> ⊢ c3 f (ev a) (ev b) c * NN P (ev a) (ev b) c = c3 f (ev a) (ev b) c
  obtain ⟨c,hc,rfl⟩ := ex c (by omega)
  --> c : ℕ;  hc : c < 560;  d : deg (ev a) + deg (ev b) + deg (ev c) ≤ top P
  --> ⊢ c3 f (ev a) (ev b) (ev c) * NN P (ev a) (ev b) (ev c) = c3 f (ev a) (ev b) (ev c)
  have z {x y : ℝ} (h : x=0) : x*y=x := by simp [h]
  have o a c : c3 f a a c=0 := by linarith [c01 an a a c]
  rcases F.2.2.2.1 P p a ha b hb c hc with h|h|h|h|h|h|h|h|h|h
  --> h : top P < dg a + dg b + dg c
  · exact absurd d (not_le.2 h)
  --> h : a = b
  · apply z; /-> ⊢ c3 f (ev a) (ev b) (ev c) = 0 -/ rw [h,o]
  --> h : b = c
  · apply z; rw [h,←ccy an,o]
  --> h : a = c
  · apply z; rw [h,ccy an,o]
  --> h : (dg a + dg b) % 2 = 1
  · exact z (cpp an _ h)
  --> h : (dg b + dg c) % 2 = 1
  · apply z; rw [←ccy an]; /-> ⊢ c3 f (ev b) (ev c) (ev a) = 0 -/ exact cpp an _ h
  --> h : mis P a b c 0 = 1
  · exact z (cax (se 0) h)
  --> h : mis P a b c 1 = 1
  · exact z (cax (se 1) h)
  --> h : mis P a b c 2 = 1
  · exact z (cax (se 2) h)
  --> h : cnt P a b c + cnt P b a c = 1
  suffices NN P (ev a) (ev b) (ev c) = (cnt P a b c+cnt P b a c:ℕ) by simp [this,h]
  simp only [cnt,←sum_add_distrib]; rw [←sum_product']; push_cast
  --> ⊢ NN P (ev a) (ev b) (ev c) = ∑ x ∈ range (nb P) ×ˢ range 3, ((if tt P x.1 x.2 = a ∧ tt P x.1 ((x.2 + 1) % 3) = b ∧ tt P x.1 ((x.2 + 2) % 3) = c then 1 else 0) + if tt P x.1 x.2 = b ∧ tt P x.1 ((x.2 + 1) % 3) = a ∧ tt P x.1 ((x.2 + 2) % 3) = c then 1 else 0)
  refine sum_congr rfl fun k h => ?_
  --> k : ℕ × ℕ;  h : k ∈ range (nb P) ×ˢ range 3
  --> ⊢ ((if Is P k (ev a) (ev b) (ev c) then 1 else 0) + if Is P k (ev b) (ev a) (ev c) then 1 else 0) = (if tt P k.1 k.2 = a ∧ tt P k.1 ((k.2 + 1) % 3) = b ∧ tt P k.1 ((k.2 + 2) % 3) = c then 1 else 0) + if tt P k.1 k.2 = b ∧ tt P k.1 ((k.2 + 1) % 3) = a ∧ tt P k.1 ((k.2 + 2) % 3) = c then 1 else 0
  obtain ⟨u,v,w,_⟩ := kf F p h
  --> u : tA P k < 560;  v : tB P k < 560;  w : tC P k < 560
  --> right✝ : dg (tA P k) + dg (tB P k) + dg (tC P k) ≤ top P
  simp only [Is,evi F u ha,evi F u hb,evi F v ha,evi F v hb,evi F w hc]; /-> ⊢ ((if tA P k = a ∧ tB P k = b ∧ tC P k = c then 1 else 0) + if tA P k = b ∧ tB P k = a ∧ tC P k = c then 1 else 0) = … -/ rfl
lemma ddk (F : Facts) (p : P<8) (r : Rap f) (an : Anti f) (se : Sec P f) {n s c} (d : deg n+deg s+deg c ≤ top P) :
    dd f n s c = ∑ k ∈ KK P, if ev (tC P k)=c ∧ n+s=ev (tA P k)+ev (tB P k) then vv f P k.1*(R3 n s (ev (tA P k))-R3 n s (ev (tB P k))) else 0 := by
  have z (A B : T) (C : Prop) [Decidable C] (g : T → ℝ) : ∑ a ∈ box (n+s), (if A=a ∧ B=n+s-a ∧ C then g a else 0) = if C ∧ n+s=A+B then g A else 0 := by
    simp only [ite_and,sum_ite_eq]; simp only [←ite_and]
    --> ⊢ (if A ∈ box (n + s) ∧ B = n + s - A ∧ C then g A else 0) = if C ∧ n + s = A + B then g A else 0
    refine if_congr ?_ rfl rfl
    --> ⊢ A ∈ box (n + s) ∧ B = n + s - A ∧ C ↔ C ∧ n + s = A + B
    rw [mbox]
    --> ⊢ A ≤ n + s ∧ B = n + s - A ∧ C ↔ C ∧ n + s = A + B
    exact ⟨fun ⟨a,b,c⟩ => ⟨c,by rw [b]; ext k; exact (Nat.add_sub_cancel' (a k)).symm⟩,fun ⟨c,e⟩ => ⟨by simp [e],by simp [e],c⟩⟩
  rw [dde r,sum_congr rfl fun a h => by rw [←NN1 F p an se (by rw [←dadd,show a+(n+s-a)=n+s from funext fun k => Nat.add_sub_cancel' ((mbox _ _).1 h k),dadd]; /-> a : Fin 3 → ℕ;  h : a ∈ box (n + s)  ⊢ deg n + deg s + deg c ≤ top P -/ exact d)]]
  --> ⊢ ∑ a ∈ box (n + s), R3 n s a * (c3 f a (n + s - a) c * NN P a (n + s - a) c) = …
  simp only [NN,mul_sum]; rw [sum_comm]; refine sum_congr rfl fun k h => ?_
  --> k : ℕ × ℕ;  h : k ∈ KK P
  --> ⊢ ∑ x ∈ box (n + s), R3 n s x * (c3 f x (n + s - x) c * ((if Is P k x (n + s - x) c then 1 else 0) + if Is P k (n + s - x) x c then 1 else 0)) = …
  simp only [mul_add,mul_ite,mul_one,mul_zero,sum_add_distrib,Is]
  --> ⊢ ((∑ x ∈ box (n + s), if ev (tA P k) = x ∧ ev (tB P k) = n + s - x ∧ ev (tC P k) = c then R3 n s x * c3 f x (n + s - x) c else 0) + ∑ x ∈ box (n + s), if ev (tA P k) = n + s - x ∧ ev (tB P k) = x ∧ ev (tC P k) = c then R3 n s x * c3 f x (n + s - x) c else 0) = …
  rw [z]; simp only [and_left_comm (a:=ev (tA P k)=_)]; rw [z,add_comm (ev (tB P k))]
  --> ⊢ ((if … then R3 n s (ev (tA P k)) * c3 f (ev (tA P k)) (n + s - ev (tA P k)) c else 0) + if ev (tC P k) = c ∧ n + s = ev (tA P k) + ev (tB P k) then R3 n s (ev (tB P k)) * c3 f (ev (tB P k)) (n + s - ev (tB P k)) c else 0) = if ev (tC P k) = c ∧ n + s = ev (tA P k) + ev (tB P k) then … else 0
  split_ifs with e
  --> e : ev (tC P k) = c ∧ n + s = ev (tA P k) + ev (tB P k)
  --> ⊢ R3 n s (ev (tA P k)) * c3 f (ev (tA P k)) (n + s - ev (tA P k)) c + R3 n s (ev (tB P k)) * c3 f (ev (tB P k)) (n + s - ev (tB P k)) c = vv f P k.1 * (R3 n s (ev (tA P k)) - R3 n s (ev (tB P k)))
  · rw [e.2,←e.1,add_tsub_cancel_left,add_tsub_cancel_right,c01 an (ev (tB P k)),kv an h]; /-> ⊢ R3 n s (ev (tA P k)) * vv f P k.1 + R3 n s (ev (tB P k)) * -vv f P k.1 = … -/ ring
  --> e : ¬(ev (tC P k) = c ∧ n + s = ev (tA P k) + ev (tB P k))  ⊢ 0 + 0 = 0
  · simp
def gk (f : X → ℝ) (P c s : ℕ) (k : ℕ×ℕ) := if tC P k=c ∧ okt P k.1 k.2 s ≠ 0 then vv f P k.1*Ut P k.1 k.2 s else 0
lemma ddl (F : Facts) (p : P<8) (r : Rap f) (an : Anti f) (se : Sec P f) {s c} (hc : c ∈ range (zz (top P))) (hs : s ∈ range (zz (top P-dg c))) (g : ℕ → ℝ) :
    ∑ i ∈ range (zz (top P-dg c-dg s)), dd f (ev i) (ev s) (ev c)*g i = ∑ k ∈ KK P, gk f P c s k*g (okt P k.1 k.2 s-1) := by
  have t := top14 P
  --> t : top P < 14
  have c1 := zle F t hc; have s1 := zle F (by omega) hs
  --> c1 : c < 560 ∧ dg c ≤ top P;  s1 : s < 560 ∧ dg s ≤ top P - dg c
  have m : top P-dg c-dg s<14 := by omega
  rw [sum_congr rfl fun i h => by rw [ddk F p r an se (by have := zle F m h; simp only [←dge]; omega),sum_mul],sum_comm]
  --> ⊢ ∑ y ∈ KK P, ∑ x ∈ range (zz (top P - dg c - dg s)), (if ev (tC P y) = ev c ∧ ev x + ev s = ev (tA P y) + ev (tB P y) then vv f P y.1 * (R3 (ev x) (ev s) (ev (tA P y)) - R3 (ev x) (ev s) (ev (tB P y))) else 0) * g x = …
  refine sum_congr rfl fun k h => ?_
  --> k : ℕ × ℕ;  h : k ∈ KK P
  --> ⊢ ∑ x ∈ range (zz (top P - dg c - dg s)), (if ev (tC P k) = ev c ∧ ev x + ev s = ev (tA P k) + ev (tB P k) then vv f P k.1 * (R3 (ev x) (ev s) (ev (tA P k)) - R3 (ev x) (ev s) (ev (tB P k))) else 0) * g x = …
  obtain ⟨-,-,w,d⟩ := kf F p h
  --> w : tC P k < 560;  d : dg (tA P k) + dg (tB P k) + dg (tC P k) ≤ top P
  simp only [evi F w c1.1,gk]
  --> ⊢ ∑ x ∈ range (zz (top P - dg c - dg s)), (if tC P k = c ∧ … then … else 0) * g x = (if tC P k = c ∧ okt P k.1 k.2 s ≠ 0 then vv f P k.1 * Ut P k.1 k.2 s else 0) * g (okt P k.1 k.2 s - 1)
  by_cases e : tC P k=c; swap; /-> e : ¬tC P k = c -/ simp [e]
  --> e : tC P k = c
  have o : okt P k.1 k.2 s = if ok (tA P k) (tB P k) s=0 then 0 else 1+iv (ev (tA P k)+ev (tB P k)-ev s) := rfl
  have u : Ut P k.1 k.2 s = if ok (tA P k) (tB P k) s=0 then 0 else rr3 (tA P k) (tB P k) s (tA P k)-rr3 (tA P k) (tB P k) s (tB P k) := rfl
  rw [o,u]; rw [e] at d ⊢; clear o u
  --> d : dg (tA P k) + dg (tB P k) + dg c ≤ top P
  --> ⊢ ∑ x ∈ range (zz (top P - dg c - dg s)), (if c = c ∧ … then … else 0) * g x = (if c = c ∧ (if ok (tA P k) (tB P k) s = 0 then 0 else 1 + iv (ev (tA P k) + ev (tB P k) - ev s)) ≠ 0 then vv f P k.1 * if ok (tA P k) (tB P k) s = 0 then 0 else rr3 (tA P k) (tB P k) s (tA P k) - rr3 (tA P k) (tB P k) s (tB P k) else 0) * g ((if ok (tA P k) (tB P k) s = 0 then 0 else 1 + iv (ev (tA P k) + ev (tB P k) - ev s)) - 1)
  generalize tA P k = a at *; generalize tB P k = b at *
  --> a b : ℕ;  d : dg a + dg b + dg c ≤ top P
  --> ⊢ ∑ x ∈ range (zz (top P - dg c - dg s)), (if c = c ∧ ev x + ev s = ev a + ev b then vv f P k.1 * (R3 (ev x) (ev s) (ev a) - R3 (ev x) (ev s) (ev b)) else 0) * g x = (if c = c ∧ (if ok a b s = 0 then 0 else 1 + iv (ev a + ev b - ev s)) ≠ 0 then vv f P k.1 * if ok a b s = 0 then 0 else rr3 a b s a - rr3 a b s b else 0) * g ((if ok a b s = 0 then 0 else 1 + iv (ev a + ev b - ev s)) - 1)
  have y : ok a b s=0 ↔ ¬ev s ≤ ev a+ev b := by simp [ok,Pi.le_def,Fin.forall_fin_succ,ev]
  by_cases l : ev s ≤ ev a+ev b
  --> l : ev s ≤ ev a + ev b
  · obtain ⟨n,hn⟩ := le_iff_exists_add'.1 l
    --> n : T;  hn : ev a + ev b = n + ev s
    have x d : rr3 a b s d = R3 (ev a+ev b-ev s) (ev s) (ev d) := prod_range _
    have i := eiv F (a:=n) m (by have := congrArg deg hn; simp only [dadd,←dge] at this; /-> this : dg a + dg b = deg n + dg s  ⊢ deg n ≤ top P - dg c - dg s -/ omega)
    --> i : iv n ∈ range (zz (top P - dg c - dg s)) ∧ ev (iv n) = n
    simp only [if_neg (fun h => y.1 h l),x,hn,add_tsub_cancel_right,add_left_inj]
    --> ⊢ ∑ x ∈ range (zz (top P - dg c - dg s)), (if True ∧ ev x = n then … else 0) * g x = (if True ∧ 1 + iv n ≠ 0 then vv f P k.1 * (R3 n (ev s) (ev a) - R3 n (ev s) (ev b)) else 0) * g (1 + iv n - 1)
    rw [sum_eq_single_of_mem _ i.1]
    --> ⊢ (if True ∧ ev (iv n) = n then vv f P k.1 * (R3 (ev (iv n)) (ev s) (ev a) - R3 (ev (iv n)) (ev s) (ev b)) else 0) * g (iv n) = …
    · simp [i.2]
    --> ⊢ ∀ b_1 ∈ range (zz (top P - dg c - dg s)), b_1 ≠ iv n → (if True ∧ ev b_1 = n then vv f P k.1 * (R3 (ev b_1) (ev s) (ev a) - R3 (ev b_1) (ev s) (ev b)) else 0) * g b_1 = 0
    intro j h z; rw [if_neg,zero_mul]; /-> j : ℕ;  h : j ∈ range (zz (top P - dg c - dg s));  z : j ≠ iv n  ⊢ ¬(True ∧ ev j = n) -/ exact fun e => z (by rw [←e.2,ive F (zle F m h).1])
  --> l : ¬ev s ≤ ev a + ev b
  · have i : ∀ i, ev i+ev s ≠ ev a+ev b := fun i e => l (by simp [←e])
    simp [y.2 l,i]
lemma wpart (F : Facts) (p : P<8) (r : Rap f) (an : Anti f) (se : Sec P f) : ∑ I ∈ range (nb P), ∑ J ∈ range (nb P), vv f P I*WW P I J*vv f P J ≤ ∫ x, ww 0 x*f x^2 := by
  refine le_trans (le_of_eq ?_) (bes F r (top14 P))
  --> ⊢ … = ∑ c ∈ range (zz (top P)), ∑ s ∈ range (zz (top P - dg c)), fi c * fi s * QA (top P - dg c - dg s) fun i => dd f (ev i) (ev s) (ev c)
  trans ∑ k ∈ KK P, ∑ l ∈ KK P, vv f P k.1*(if tC P k=tC P l then fi (tC P k)*two P k.1 k.2 l.1 l.2 (tC P k) else 0)*vv f P l.1
  --> ⊢ … = ∑ k ∈ KK P, ∑ l ∈ KK P, (vv f P k.1 * if tC P k = tC P l then fi (tC P k) * two P k.1 k.2 l.1 l.2 (tC P k) else 0) * vv f P l.1
  · simp only [KK,sum_product,WW,mul_sum,sum_mul]; exact sum_congr rfl fun _ _ => sum_comm
  --> ⊢ ∑ k ∈ KK P, ∑ l ∈ KK P, (vv f P k.1 * if tC P k = tC P l then fi (tC P k) * two P k.1 k.2 l.1 l.2 (tC P k) else 0) * vv f P l.1 = …
  trans ∑ k ∈ KK P, ∑ l ∈ KK P, ∑ c ∈ range (zz (top P)), ∑ s ∈ range (zz (top P-dg c)), fi c*fi s*(gk f P c s k*(gk f P c s l*AA (top P-dg c-dg s) (okt P k.1 k.2 s-1) (okt P l.1 l.2 s-1)))
  --> ⊢ … = ∑ k ∈ KK P, ∑ l ∈ KK P, ∑ c ∈ range (zz (top P)), ∑ s ∈ range (zz (top P - dg c)), fi c * fi s * (gk f P c s k * (gk f P c s l * AA (top P - dg c - dg s) (okt P k.1 k.2 s - 1) (okt P l.1 l.2 s - 1)))
  · refine sum_congr rfl fun k h => sum_congr rfl fun l _ => ?_
    --> k : ℕ × ℕ;  h : k ∈ KK P;  l : ℕ × ℕ;  x✝ : l ∈ KK P
    --> ⊢ (vv f P k.1 * if tC P k = tC P l then fi (tC P k) * two P k.1 k.2 l.1 l.2 (tC P k) else 0) * vv f P l.1 = ∑ c ∈ range (zz (top P)), ∑ s ∈ range (zz (top P - dg c)), fi c * fi s * (gk f P c s k * (gk f P c s l * AA (top P - dg c - dg s) (okt P k.1 k.2 s - 1) (okt P l.1 l.2 s - 1)))
    obtain ⟨-,-,w,d⟩ := kf F p h
    --> w : tC P k < 560;  d : dg (tA P k) + dg (tB P k) + dg (tC P k) ≤ top P
    have i := (eiv F (a:=ev (tC P k)) (top14 P) (by rw [←dge]; omega)).1
    --> i : iv (ev (tC P k)) ∈ range (zz (top P))
    rw [ive F w] at i
    --> i : tC P k ∈ range (zz (top P))
    rw [sum_eq_single_of_mem _ i fun c _ n => by simp [gk,n.symm]]
    --> ⊢ … = ∑ s ∈ range (zz (top P - dg (tC P k))), fi (tC P k) * fi s * (gk f P (tC P k) s k * (gk f P (tC P k) s l * AA (top P - dg (tC P k) - dg s) (okt P k.1 k.2 s - 1) (okt P l.1 l.2 s - 1)))
    split_ifs with e
    --> e : tC P k = tC P l  ⊢ vv f P k.1 * (fi (tC P k) * two P k.1 k.2 l.1 l.2 (tC P k)) * vv f P l.1 = …
    · simp only [two,mul_sum,sum_mul]; refine sum_congr rfl fun s _ => ?_
      --> s : ℕ;  x✝ : s ∈ range (zz (top P - dg (tC P k)))
      --> ⊢ vv f P k.1 * (fi (tC P k) * if okt P k.1 k.2 s = 0 ∨ okt P l.1 l.2 s = 0 then 0 else fi s * Ut P k.1 k.2 s * Ut P l.1 l.2 s * …) * vv f P l.1 = fi (tC P k) * fi s * (gk f P (tC P k) s k * (gk f P (tC P k) s l * AA (top P - dg (tC P k) - dg s) (okt P k.1 k.2 s - 1) (okt P l.1 l.2 s - 1)))
      by_cases a : okt P k.1 k.2 s=0 <;> by_cases b : okt P l.1 l.2 s=0 <;> simp [gk,a,b,←e]; /-> a : ¬okt P k.1 k.2 s = 0;  b : ¬okt P l.1 l.2 s = 0  ⊢ vv f P k.1 * (fi (tC P k) * (… * …)) * vv f P l.1 = fi (tC P k) * fi s * (vv f P k.1 * Ut P k.1 k.2 s * (vv f P l.1 * Ut P l.1 l.2 s * …)) -/ ring
    --> e : ¬tC P k = tC P l  ⊢ vv f P k.1 * 0 * vv f P l.1 = …
    · simp [gk,Ne.symm e]
  --> ⊢ ∑ k ∈ KK P, ∑ l ∈ KK P, ∑ c ∈ range (zz (top P)), ∑ s ∈ range (zz (top P - dg c)), fi c * fi s * (gk f P c s k * (gk f P c s l * AA (top P - dg c - dg s) (okt P k.1 k.2 s - 1) (okt P l.1 l.2 s - 1))) = …
  rw [←sum_product',sum_comm]; refine sum_congr rfl fun c hc => ?_
  --> c : ℕ;  hc : c ∈ range (zz (top P))
  --> ⊢ ∑ x ∈ KK P ×ˢ KK P, ∑ s ∈ range (zz (top P - dg c)), fi c * fi s * (gk f P c s x.1 * (gk f P c s x.2 * AA (top P - dg c - dg s) (okt P x.1.1 x.1.2 s - 1) (okt P x.2.1 x.2.2 s - 1))) = …
  rw [sum_comm]; refine sum_congr rfl fun s hs => ?_
  --> s : ℕ;  hs : s ∈ range (zz (top P - dg c))  ⊢ ∑ x ∈ KK P ×ˢ KK P, … = …
  simp only [QA,sum_product,mul_assoc,←mul_sum,ddl F p r an se hc hs]
lemma sector (F : Facts) (p : P<8) (g : Good f) (an : Anti f) (se : Sec P f) (ne : P=0 ∨ P=1 ∨ P=3 ∨ P=7) : 0 ≤ BB (bet P) f f+6*(∑ I ∈ range (nb P), vv f P I*el P I)^2 := by
  let G (a : Fin 3 → T) := ((deg (a 0)+deg (a 1)+deg (a 2):ℕ)/2+133/4-bet P)*(cf f a^2/f9 a)
  have h : _ ≤ BB (bet P) f f-6*∫ x, ww 0 x*f x^2 := hasSum_le (g:=G) (fun a => by
    --> a : Fin 3 → T
    --> ⊢ ∑ i ∈ KK P, ((if a = ![ev (tA P i), ev (tB P i), ev (tC P i)] then G ![ev (tA P i), ev (tB P i), ev (tC P i)] else 0) + if a = ![ev (tB P i), ev (tA P i), ev (tC P i)] then G ![ev (tB P i), ev (tA P i), ev (tC P i)] else 0) ≤ G a
    obtain ⟨a,b,c,rfl⟩ : ∃ x y z, a=![x,y,z] := ⟨a 0,a 1,a 2,by ext i : 1; /-> i : Fin 3  ⊢ a i = ![a 0, a 1, a 2] i -/ fin_cases i <;> rfl⟩
    --> ⊢ ∑ i ∈ KK P, ((if ![a, b, c] = … then … else 0) + if ![a, b, c] = … then … else 0) ≤ G ![a, b, c]
    trans G ![a,b,c]*NN P a b c
    --> ⊢ … ≤ G ![a, b, c] * NN P a b c
    · rw [NN,mul_sum]; refine (sum_congr rfl fun k _ => ?_).le
      --> k : ℕ × ℕ;  x✝ : k ∈ KK P
      --> ⊢ ((if ![a, b, c] = ![ev (tA P k), ev (tB P k), ev (tC P k)] then G ![ev (tA P k), ev (tB P k), ev (tC P k)] else 0) + if ![a, b, c] = ![ev (tB P k), ev (tA P k), ev (tC P k)] then G ![ev (tB P k), ev (tA P k), ev (tC P k)] else 0) = G ![a, b, c] * ((if Is P k a b c then 1 else 0) + if Is P k b a c then 1 else 0)
      simp only [mul_add,mul_ite,mul_one,mul_zero]
      --> ⊢ … = (if Is P k a b c then G ![a, b, c] else 0) + if Is P k b a c then G ![a, b, c] else 0
      congr 1 <;> refine if_ctx_congr (by simp [Is]; tauto) (by rintro ⟨rfl,rfl,rfl⟩; rfl) fun _ => rfl
    --> ⊢ G ![a, b, c] * NN P a b c ≤ G ![a, b, c]
    have e : G ![a,b,c] = ((deg a+deg b+deg c:ℕ)/2+133/4-bet P)*(c3 f a b c^2/f9 ![a,b,c]) := rfl
    by_cases z : c3 f a b c=0
    --> z : c3 f a b c = 0
    · simp [e,z]
    --> z : ¬c3 f a b c = 0
    by_cases d : deg a+deg b+deg c ≤ top P
    --> d : deg a + deg b + deg c ≤ top P
    · rw [(mul_eq_left₀ z).1 (NN1 F p an se d),mul_one]
    --> d : ¬deg a + deg b + deg c ≤ top P
    rw [NN,sum_eq_zero,mul_zero,e]
    --> ⊢ 0 ≤ (↑(deg a + deg b + deg c) / 2 + 133 / 4 - bet P) * (c3 f a b c ^ 2 / f9 ![a, b, c])
    · refine mul_nonneg ?_ (div_nonneg (sq_nonneg _) (f9p _).le)
      --> ⊢ 0 ≤ ↑(deg a + deg b + deg c) / 2 + 133 / 4 - bet P
      have y k := mt (cax (se k)) z
      --> y : ∀ (k : Fin 3), ¬(a k + b k + c k + P / 2 ^ ↑k) % 2 = 1
      have y0 := y 0; have y1 := y 1; have y2 := y 2
      --> y0 : ¬(a 0 + b 0 + c 0 + P / 2 ^ ↑0) % 2 = 1;  y1 : ¬(a 1 + b 1 + c 1 + P / 2 ^ ↑1) % 2 = 1
      --> y2 : ¬(a 2 + b 2 + c 2 + P / 2 ^ ↑2) % 2 = 1
      norm_num at y0 y1 y2
      --> y0 : (a 0 + b 0 + c 0 + P) % 2 = 0;  y1 : (a 1 + b 1 + c 1 + P / 2) % 2 = 0
      --> y2 : (a 2 + b 2 + c 2 + P / 4) % 2 = 0
      have l : (if P=7 then 15 else 14) ≤ deg a+deg b+deg c := by unfold deg top at *; /-> e : G ![a, b, c] = (↑(a 0 + a 1 + a 2 + (b 0 + b 1 + b 2) + (c 0 + c 1 + c 2)) / 2 + 133 / 4 - bet P) * (c3 f a b c ^ 2 / f9 ![a, b, c]);  d : ¬a 0 + a 1 + a 2 + (b 0 + b 1 + b 2) + (c 0 + c 1 + c 2) ≤ 12 + (P + P / 2 + P / 4) % 2  ⊢ (if P = 7 then 15 else 14) ≤ a 0 + a 1 + a 2 + (b 0 + b 1 + b 2) + (c 0 + c 1 + c 2) -/ split_ifs <;> omega
      have := F.2.2.2.2.2.2.2.2.1.2.2.2.2
      --> this : beta7 ≤ 40.75
      generalize deg a+deg b+deg c = n at l
      --> n : ℕ;  l : (if P = 7 then 15 else 14) ≤ n  ⊢ 0 ≤ ↑n / 2 + 133 / 4 - bet P
      unfold bet; /-> ⊢ 0 ≤ ↑n / 2 + 133 / 4 - if P = 7 then beta7 else 40.2 -/ split_ifs at l ⊢ <;> rify at l <;> linarith
    --> ⊢ ∀ x ∈ KK P, ((if Is P x a b c then 1 else 0) + if Is P x b a c then 1 else 0) = 0
    intro k h; have := (kf F p h).2.2.2; simp only [dge] at this
    --> k : ℕ × ℕ;  h : k ∈ KK P;  this : deg (ev (tA P k)) + deg (ev (tB P k)) + deg (ev (tC P k)) ≤ top P
    --> ⊢ ((if Is P k a b c then 1 else 0) + if Is P k b a c then 1 else 0) = 0
    rw [if_neg,if_neg,add_zero] <;> rintro ⟨rfl,rfl,rfl⟩ <;> omega)
    (hasSum_sum (s:=KK P) fun k _ => (hasSum_ite_eq ![ev (tA P k),ev (tB P k),ev (tC P k)] (G ![ev (tA P k),ev (tB P k),ev (tC P k)])).add (hasSum_ite_eq ![ev (tB P k),ev (tA P k),ev (tC P k)] (G ![ev (tB P k),ev (tA P k),ev (tC P k)]))) (decomp _ g an)
  --> h : ∑ i ∈ KK P, (G ![ev (tA P i), ev (tB P i), ev (tC P i)] + G ![ev (tB P i), ev (tA P i), ev (tC P i)]) ≤ BB (bet P) f f - 6 * ∫ (x : X), ww 0 x * f x ^ 2
  have e a b c : G ![ev a,ev b,ev c] = dia P a b c*c3 f (ev a) (ev b) (ev c)^2 := by
    simp [G,dia,c3,f9,Fin.prod_univ_three,fie,dge]; /-> ⊢ ((↑(deg (ev a)) + ↑(deg (ev b)) + ↑(deg (ev c))) / 2 + 133 / 4 - bet P) * (cf f ![ev a, ev b, ev c] ^ 2 / (f3 (ev a) * f3 (ev b) * f3 (ev c))) = ((↑(deg (ev a)) + ↑(deg (ev b)) + ↑(deg (ev c))) / 2 + 133 / 4 - bet P) * ((f3 (ev a))⁻¹ * (f3 (ev b))⁻¹ * (f3 (ev c))⁻¹) * cf f ![ev a, ev b, ev c] ^ 2 -/ ring
  rw [sum_congr rfl (g:=fun k => 2*(vv f P k.1*dia P (tt P k.1 0) (tt P k.1 1) (tt P k.1 2)*vv f P k.1)) fun k h => by
    --> k : ℕ × ℕ;  h : k ∈ KK P
    --> ⊢ G ![ev (tA P k), ev (tB P k), ev (tC P k)] + G ![ev (tB P k), ev (tA P k), ev (tC P k)] = 2 * (vv f P k.1 * dia P (tt P k.1 0) (tt P k.1 1) (tt P k.1 2) * vv f P k.1)
    rw [e,e,c01 an (ev (tB P k)),kv an h]
    --> ⊢ dia P (tA P k) (tB P k) (tC P k) * vv f P k.1 ^ 2 + dia P (tB P k) (tA P k) (tC P k) * (-vv f P k.1) ^ 2 = …
    obtain ⟨I,p⟩ := k
    --> I p : ℕ;  h : (I, p) ∈ KK P
    --> ⊢ dia P (tA P (I, p)) (tB P (I, p)) (tC P (I, p)) * vv f P (I, p).1 ^ 2 + dia P (tB P (I, p)) (tA P (I, p)) (tC P (I, p)) * (-vv f P (I, p).1) ^ 2 = 2 * (vv f P (I, p).1 * dia P (tt P (I, p).1 0) (tt P (I, p).1 1) (tt P (I, p).1 2) * vv f P (I, p).1)
    have : p<3 := mem_range.1 (mem_product.1 h).2
    interval_cases p <;> simp [dia,tA,tB,tC] <;> ring] at h
  --> h : ∑ k ∈ KK P, 2 * (vv f P k.1 * dia P (tt P k.1 0) (tt P k.1 1) (tt P k.1 2) * vv f P k.1) ≤ …
  simp only [KK,sum_product,sum_const,card_range,nsmul_eq_mul,←mul_sum,Nat.cast_ofNat] at h
  --> h : 2 * (3 * ∑ i ∈ range (nb P), vv f P i * dia P (tt P i 0) (tt P i 1) (tt P i 2) * vv f P i) ≤ …
  have s := ((((F.2.2.2.2.1 P p).resolve_left (by omega)).resolve_left (by omega)).resolve_left (by omega)).resolve_left (by omega) (vv f P)
  simp only [mul_add,add_mul,sum_add_distrib,mul_ite,ite_mul,mul_zero,zero_mul,sum_ite_eq,sum_ite_mem,inter_self] at s
  --> s : 0 ≤ ∑ x ∈ range (nb P), vv f P x * dia P (tt P x 0) (tt P x 1) (tt P x 2) * vv f P x + ∑ x ∈ range (nb P), ∑ x_1 ∈ range (nb P), vv f P x * WW P x x_1 * vv f P x_1 + ∑ x ∈ range (nb P), ∑ x_1 ∈ range (nb P), vv f P x * (el P x * el P x_1) * vv f P x_1
  have t : (∑ I ∈ range (nb P), vv f P I*el P I)^2 = ∑ I ∈ range (nb P), ∑ J ∈ range (nb P), vv f P I*(el P I*el P J)*vv f P J := by
    rw [pow_two,sum_mul_sum]; /-> ⊢ ∑ i ∈ range (nb P), ∑ j ∈ range (nb P), vv f P i * el P i * (vv f P j * el P j) = … -/ exact sum_congr rfl fun _ _ => sum_congr rfl fun _ _ => by ring
  linarith [wpart F p g.r an se]
end Q
end
end
section
open MeasureTheory Real Filter Topology Finset Numerics
noncomputable section
namespace Q
set_option maxHeartbeats 1000000
@[ext] structure Sy where (a b c d e f : ℝ)
def qv (C : Sy) (x y z : ℝ) := C.a*x^2+C.b*y^2+C.c*z^2+2*(C.d*x*y+C.e*x*z+C.f*y*z)
def qf (C : Sy) (x : X) := qv C (x 0 0) (x 1 0) (x 2 0)+qv C (x 0 1) (x 1 1) (x 2 1)+qv C (x 0 2) (x 1 2) (x 2 2)
def dX (x : X) := x 0 0*(x 1 1*x 2 2-x 1 2*x 2 1)-x 0 1*(x 1 0*x 2 2-x 1 2*x 2 0)+x 0 2*(x 1 0*x 2 1-x 1 1*x 2 0)
def adj (C : Sy) : Sy := ⟨C.b*C.c-C.f*C.f,C.a*C.c-C.e*C.e,C.a*C.b-C.d*C.d,C.e*C.f-C.c*C.d,C.d*C.f-C.b*C.e,C.d*C.e-C.a*C.f⟩
def dt (C : Sy) := C.a*(adj C).a+C.d*(adj C).d+C.e*(adj C).e
def dot (A B : Sy) := A.a*B.a+A.b*B.b+A.c*B.c+2*(A.d*B.d+A.e*B.e+A.f*B.f)
def ax (C : Sy) (t : ℝ) (U : Sy) : Sy := ⟨C.a+t*U.a,C.b+t*U.b,C.c+t*U.c,C.d+t*U.d,C.e+t*U.e,C.f+t*U.f⟩
def PD (C : Sy) := ∃ e : ℝ, 0<e ∧ ∀ x y z, e*(x^2+y^2+z^2) ≤ qv C x y z
lemma pqf (C) : Pol (qf C) := by unfold qf qv; /-> ⊢ Pol fun x => C.a * x 0 0 ^ 2 + C.b * x 1 0 ^ 2 + C.c * x 2 0 ^ 2 + 2 * (C.d * x 0 0 * x 1 0 + C.e * x 0 0 * x 2 0 + C.f * x 1 0 * x 2 0) + (C.a * x 0 1 ^ 2 + C.b * x 1 1 ^ 2 + C.c * x 2 1 ^ 2 + 2 * (C.d * x 0 1 * x 1 1 + C.e * x 0 1 * x 2 1 + C.f * x 1 1 * x 2 1)) + (C.a * x 0 2 ^ 2 + C.b * x 1 2 ^ 2 + C.c * x 2 2 ^ 2 + 2 * (C.d * x 0 2 * x 1 2 + C.e * x 0 2 * x 2 2 + C.f * x 1 2 * x 2 2)) -/ pol
lemma pdX : Pol dX := by unfold dX; /-> ⊢ Pol fun x => x 0 0 * (x 1 1 * x 2 2 - x 1 2 * x 2 1) - x 0 1 * (x 1 0 * x 2 2 - x 1 2 * x 2 0) + x 0 2 * (x 1 0 * x 2 1 - x 1 1 * x 2 0) -/ pol
lemma qva (C t U x y z) : qv (ax C t U) x y z = qv C x y z+t*qv U x y z := by simp only [qv,ax]; /-> ⊢ (C.a + t * U.a) * x ^ 2 + (C.b + t * U.b) * y ^ 2 + (C.c + t * U.c) * z ^ 2 + 2 * ((C.d + t * U.d) * x * y + (C.e + t * U.e) * x * z + (C.f + t * U.f) * y * z) = C.a * x ^ 2 + C.b * y ^ 2 + C.c * z ^ 2 + 2 * (C.d * x * y + C.e * x * z + C.f * y * z) + t * (U.a * x ^ 2 + U.b * y ^ 2 + U.c * z ^ 2 + 2 * (U.d * x * y + U.e * x * z + U.f * y * z)) -/ ring
lemma qfa (C t U x) : qf (ax C t U) x = qf C x+t*qf U x := by simp only [qf,qva]; /-> ⊢ qv C (x 0 0) (x 1 0) (x 2 0) + t * qv U (x 0 0) (x 1 0) (x 2 0) + (qv C (x 0 1) (x 1 1) (x 2 1) + t * qv U (x 0 1) (x 1 1) (x 2 1)) + (qv C (x 0 2) (x 1 2) (x 2 2) + t * qv U (x 0 2) (x 1 2) (x 2 2)) = qv C (x 0 0) (x 1 0) (x 2 0) + qv C (x 0 1) (x 1 1) (x 2 1) + qv C (x 0 2) (x 1 2) (x 2 2) + t * (qv U (x 0 0) (x 1 0) (x 2 0) + qv U (x 0 1) (x 1 1) (x 2 1) + qv U (x 0 2) (x 1 2) (x 2 2)) -/ ring
@[simp] lemma ax0 (C U) : ax C 0 U = C := by simp [ax]
variable {C : Sy}
lemma PD.p (h : PD C) {x y z : ℝ} (k : 0<x^2+y^2+z^2) : 0<qv C x y z := by
  obtain ⟨e,p,h⟩ := h; /-> e : ℝ;  p : 0 < e;  h : ∀ (x y z : ℝ), e * (x ^ 2 + y ^ 2 + z ^ 2) ≤ qv C x y z -/ exact (mul_pos p k).trans_le (h _ _ _)
lemma PD.syl (h : PD C) : 0<C.a ∧ 0<(adj C).c ∧ 0<dt C := by
  have a : 0<C.a := by simpa [qv] using h.p (x:=1) (y:=0) (z:=0) (by simp)
  have b : 0<(adj C).c := (mul_pos_iff_of_pos_left a).1 ((h.p (x:=-C.d) (y:=C.a) (z:=0) (by positivity)).trans_eq (by simp only [qv,adj]; /-> ⊢ C.a * (-C.d) ^ 2 + C.b * C.a ^ 2 + C.c * 0 ^ 2 + 2 * (C.d * -C.d * C.a + C.e * -C.d * 0 + C.f * C.a * 0) = C.a * (C.a * C.b - C.d * C.d) -/ ring))
  exact ⟨a,b,(mul_pos_iff_of_pos_left b).1 ((h.p (x:=(adj C).e) (y:=(adj C).f) (z:=(adj C).c) (by positivity)).trans_eq (by simp only [qv,dt,adj]; /-> ⊢ C.a * (C.d * C.f - C.b * C.e) ^ 2 + C.b * (C.d * C.e - C.a * C.f) ^ 2 + C.c * (C.a * C.b - C.d * C.d) ^ 2 + 2 * (C.d * (C.d * C.f - C.b * C.e) * (C.d * C.e - C.a * C.f) + C.e * (C.d * C.f - C.b * C.e) * (C.a * C.b - C.d * C.d) + C.f * (C.d * C.e - C.a * C.f) * (C.a * C.b - C.d * C.d)) = (C.a * C.b - C.d * C.d) * (C.a * (C.b * C.c - C.f * C.f) + C.d * (C.e * C.f - C.c * C.d) + C.e * (C.d * C.f - C.b * C.e)) -/ ring))⟩
lemma PD.d (h : PD C) : 0<dt C := h.syl.2.2
lemma PD.r (h : PD C) : Rap fun x => exp (-qf C x) := by
  obtain ⟨e,p,h⟩ := h
  --> e : ℝ;  p : 0 < e;  h : ∀ (x y z : ℝ), e * (x ^ 2 + y ^ 2 + z ^ 2) ≤ qv C x y z
  refine .ex p (pqf C).neg.sm.continuous fun x => ?_
  --> x : X  ⊢ -qf C x ≤ -e * ‖x‖ ^ 2
  have := mul_le_mul_of_nonneg_left (rhon x) p.le
  --> this : e * ‖x‖ ^ 2 ≤ e * rho x
  have h k := h (x 0 k) (x 1 k) (x 2 k)
  --> h : ∀ (k : Fin 3), e * (x 0 k ^ 2 + x 1 k ^ 2 + x 2 k ^ 2) ≤ qv C (x 0 k) (x 1 k) (x 2 k)
  unfold qf; unfold rho n2 at this; /-> this : e * ‖x‖ ^ 2 ≤ e * (x 0 0 ^ 2 + x 0 1 ^ 2 + x 0 2 ^ 2 + (x 1 0 ^ 2 + x 1 1 ^ 2 + x 1 2 ^ 2) + (x 2 0 ^ 2 + x 2 1 ^ 2 + x 2 2 ^ 2))  ⊢ -(qv C (x 0 0) (x 1 0) (x 2 0) + qv C (x 0 1) (x 1 1) (x 2 1) + qv C (x 0 2) (x 1 2) (x 2 2)) ≤ -e * ‖x‖ ^ 2 -/ linarith [h 0,h 1,h 2]
lemma PD.le (h : PD C) {B} (k : ∀ x y z, qv C x y z ≤ qv B x y z) : PD B := by
  obtain ⟨e,p,h⟩ := h; exact ⟨e,p,fun _ _ _ => (h _ _ _).trans (k _ _ _)⟩
lemma PD.ev (h : PD C) (U) : ∀ᶠ t in 𝓝 0, PD (ax C t U) := by
  obtain ⟨e,p,h⟩ := h
  --> e : ℝ;  p : 0 < e;  h : ∀ (x y z : ℝ), e * (x ^ 2 + y ^ 2 + z ^ 2) ≤ qv C x y z
  have z (a : ℝ) : ∀ᶠ t in 𝓝 (0:ℝ), ∀ x y : ℝ, -e/12*(x^2+y^2) ≤ t*a*x*y := by
    filter_upwards [(show Continuous fun t : ℝ => |t*a| by fun_prop).continuousAt.eventually_lt_const (show |0*a|<e/6 by simpa using p)] with t h x y
    --> t : ℝ;  h : |t * a| < e / 6;  x y : ℝ
    rw [abs_lt] at h; /-> h : -(e / 6) < t * a ∧ t * a < e / 6 -/ nlinarith [sq_nonneg (x+y),sq_nonneg (x-y)]
  filter_upwards [z U.a,z U.b,z U.c,z U.d,z U.e,z U.f] with t a b c d g f
  --> t : ℝ;  a : ∀ (x y : ℝ), -e / 12 * (x ^ 2 + y ^ 2) ≤ t * U.a * x * y
  --> b : ∀ (x y : ℝ), -e / 12 * (x ^ 2 + y ^ 2) ≤ t * U.b * x * y
  --> c : ∀ (x y : ℝ), -e / 12 * (x ^ 2 + y ^ 2) ≤ t * U.c * x * y
  --> d : ∀ (x y : ℝ), -e / 12 * (x ^ 2 + y ^ 2) ≤ t * U.d * x * y
  --> g : ∀ (x y : ℝ), -e / 12 * (x ^ 2 + y ^ 2) ≤ t * U.e * x * y
  --> f : ∀ (x y : ℝ), -e / 12 * (x ^ 2 + y ^ 2) ≤ t * U.f * x * y
  refine ⟨e/2,by positivity,fun x y z => ?_⟩
  --> x y z : ℝ  ⊢ e / 2 * (x ^ 2 + y ^ 2 + z ^ 2) ≤ qv (ax C t U) x y z
  have := h x y z; rw [qva]; unfold qv at *; linarith [a x x,b y y,c z z,d x y,g x z,f y z]
def G0 (C x) := dX x^2*exp (-qf C x)
lemma PD.g (h : PD C) : Rap (G0 C) := h.r.pol (pdX.pow 2)
def I3 : Sy := ⟨1,1,1,0,0,0⟩
def ZZ := ∫ x, G0 I3 x
lemma ZZp : 0<ZZ := by
  have h : PD I3 := ⟨1,one_pos,by simp [qv,I3]⟩
  exact integral_pos_of_integrable_nonneg_nonzero (x:=![![1,0,0],![0,1,0],![0,0,1]]) h.g.1 h.g.i (fun x => by unfold G0; positivity) (by simp [G0,dX])
def MM (f : X → ℝ) (C) := ∫ x, f x*G0 C x
def SS (C) := ZZ/(dt C^2*√(dt C))
lemma exsq {a : ℝ} (h : 0<a) : ∃ r, 0<r ∧ a=r^2 := ⟨_,sqrt_pos.2 h,(sq_sqrt h.le).symm⟩
lemma m0 (h : PD C) : MM (fun _ => 1) C = SS C := by
  obtain ⟨a,b,c⟩ := h.syl
  --> a : 0 < C.a;  b : 0 < (adj C).c;  c : 0 < dt C
  obtain ⟨p,p0,a⟩ := exsq a; obtain ⟨q,q0,b⟩ := exsq b; obtain ⟨r,r0,c⟩ := exsq c
  --> p : ℝ;  p0 : 0 < p;  a : C.a = p ^ 2;  q : ℝ;  q0 : 0 < q;  b : (adj C).c = q ^ 2;  r : ℝ;  r0 : 0 < r
  --> c : dt C = r ^ 2
  let M : Matrix (Fin 3) (Fin 3) ℝ := !![p,C.d/p,C.e/p;0,q/p,-(adj C).f/(p*q);0,0,r/q]
  have d : M.det=r := by simp [M,Matrix.det_fin_three]; /-> ⊢ p * (q / p) * (r / q) = r -/ field_simp
  have u x : dX (act M x) = r*dX x := by rw [←d]; simp only [dX,act_a,Matrix.det_fin_three]; ring
  have w x y z : qv C x y z = (p*x+C.d/p*y+C.e/p*z)^2+(q/p*y+ -(adj C).f/(p*q)*z)^2+(r/q*z)^2 := by
    field_simp; rw [←a,←b,←c]; simp only [qv,dt,adj]; /-> ⊢ (C.a * x ^ 2 + C.b * y ^ 2 + C.c * z ^ 2 + 2 * (C.d * x * y + C.e * x * z + C.f * y * z)) * C.a * (C.a * C.b - C.d * C.d) = (C.a * x + C.d * y + C.e * z) ^ 2 * (C.a * C.b - C.d * C.d) + (y * (C.a * C.b - C.d * C.d) + -(z * (C.d * C.e - C.a * C.f))) ^ 2 + C.a * z ^ 2 * (C.a * (C.b * C.c - C.f * C.f) + C.d * (C.e * C.f - C.c * C.d) + C.e * (C.d * C.f - C.b * C.e)) -/ ring
  have v x : qf I3 (act M x) = qf C x := by simp only [qf,w]; simp [qv,I3,M]
  have := chv (act M) (by rw [act_det,d]; positivity) (G0 I3)
  --> this : ∫ (x : X), G0 I3 ((act M) x) = |(LinearMap.det (act M))⁻¹| * ∫ (x : X), G0 I3 x
  rw [act_det,d,abs_of_pos (by positivity),←ZZ,ic (g:=fun x => r^2*(1*G0 C x)) (fun x => by simp only [G0,u,v]; ring),integral_const_mul] at this
  --> this : r ^ 2 * ∫ (a : X), 1 * G0 C a ∂volume = (r ^ 3)⁻¹ * ZZ
  change r^2*MM (fun _ => 1) C = _ at this
  --> this : r ^ 2 * MM (fun x => 1) C = (r ^ 3)⁻¹ * ZZ
  rw [SS,c,sqrt_sq r0.le]; field_simp at this ⊢; /-> this : r ^ 5 * MM (fun x => 1) C = ZZ  ⊢ r ^ 5 * MM (fun x => 1) C = ZZ -/ exact this
lemma G0a (C t U x) : G0 (ax C t U) x = G0 C x*exp (-(t*qf U x)) := by simp only [G0,qfa,neg_add,exp_add]; /-> ⊢ dX x ^ 2 * (rexp (-qf C x) * rexp (-(t * qf U x))) = dX x ^ 2 * rexp (-qf C x) * rexp (-(t * qf U x)) -/ ring
lemma mder {f} (w : Wt f) (h : PD C) (U) {F : Sy → ℝ} (e : ∀ C, PD C → MM f C=F C) {a} (d : HasDerivAt (fun t => F (ax C t U)) a 0) : MM (fun x => qf U x*f x) C = -a := by
  obtain ⟨r,p,b⟩ := Metric.nhds_basis_closedBall.eventually_iff.1 (h.ev U)
  --> r : ℝ;  p : 0 < r;  b : ∀ ⦃x : ℝ⦄, x ∈ Metric.closedBall 0 r → PD (ax C x U)
  have W := w.pol (pqf U)
  --> W : Wt fun x => qf U x * f x
  have := (hasDerivAt_integral_of_dominated_loc_of_deriv_le (μ:=volume) (x₀:=(0:ℝ)) (F:=fun t x => f x*G0 (ax C t U) x) (F':=fun t x => -(qf U x*f x*G0 (ax C t U) x)) (Metric.closedBall_mem_nhds _ p)
    ((h.ev U).mono fun t h => (w _ h.g).1) (w _ (by simpa using h.g)) (W _ (by simpa using h.g)).neg.1 (.of_forall fun x t m => ?_)
    ((W _ (b (x:=r) (by simp [abs_of_pos p])).g).norm.fun_add (W _ (b (x:=-r) (by simp [abs_of_pos p])).g).norm) (.of_forall fun x t _ => ?_)).2
  --> this : HasDerivAt (fun n => ∫ (a : X), f a * G0 (ax C n U) a) (∫ (a : X), -(qf U a * f a * G0 (ax C 0 U) a)) 0
  · rw [←this.unique (d.congr_of_eventuallyEq ((h.ev U).mono fun t h => e _ h)),integral_neg]; /-> ⊢ MM (fun x => qf U x * f x) C = - -∫ (a : X), qf U a * f a * G0 (ax C 0 U) a -/ simp [MM]
  --> x : X;  t : ℝ;  m : t ∈ Metric.closedBall 0 r
  --> ⊢ ‖-(qf U x * f x * G0 (ax C t U) x)‖ ≤ ‖(fun x => qf U x * f x) x * G0 (ax C r U) x‖ + ‖(fun x => qf U x * f x) x * G0 (ax C (-r) U) x‖
  · simp [abs_le] at m
    --> m : -r ≤ t ∧ t ≤ r
    simp only [norm_neg,G0a,norm_mul,norm_eq_abs,abs_neg,abs_mul,abs_exp,←mul_add]
    --> ⊢ |qf U x| * |f x| * (|G0 C x| * rexp (-(t * qf U x))) ≤ |qf U x| * |f x| * (|G0 C x| * (rexp (-(r * qf U x)) + rexp (-(-r * qf U x))))
    gcongr
    --> ⊢ rexp (-(t * qf U x)) ≤ rexp (-(r * qf U x)) + rexp (-(-r * qf U x))
    rcases le_total 0 (qf U x) with k|k
    --> k : 0 ≤ qf U x
    · exact le_add_of_nonneg_of_le (exp_pos _).le (exp_le_exp.2 (by nlinarith))
    --> k : qf U x ≤ 0
    · exact le_add_of_le_of_nonneg (exp_le_exp.2 (by nlinarith)) (exp_pos _).le
  --> x : X;  t : ℝ;  x✝ : t ∈ Metric.closedBall 0 r
  --> ⊢ HasDerivAt (fun x_1 => f x * G0 (ax C x_1 U) x) (-(qf U x * f x * G0 (ax C t U) x)) t
  · simp only [G0a]
    --> ⊢ HasDerivAt (fun x_1 => f x * (G0 C x * rexp (-(x_1 * qf U x)))) (-(qf U x * f x * (G0 C x * rexp (-(t * qf U x))))) t
    exact (((((hasDerivAt_id' t).mul_const _).fun_neg.exp).const_mul _).const_mul _).congr_deriv (by ring)
def mv (J : Sy) (w : V) : V := ![w 0*J.a+w 1*J.d+w 2*J.e,w 0*J.d+w 1*J.b+w 2*J.f,w 0*J.e+w 1*J.f+w 2*J.c]
def bl (J : Sy) (w v : V) := v 0*mv J w 0+v 1*mv J w 1+v 2*mv J w 2
def t4 (J U W : Sy) := dot W (let a := ![J.a,J.d,J.e]; let b := ![J.d,J.b,J.f]; let c := ![J.e,J.f,J.c]; ⟨bl U a a,bl U b b,bl U c c,bl U a b,bl U a c,bl U b c⟩)
lemma cub {f : ℝ → ℝ} {b} (a c d : ℝ) (h : ∀ t, f t=a+b*t+c*t^2+d*t^3) : HasDerivAt f b 0 := by
  rw [funext h]
  --> ⊢ HasDerivAt (fun x => a + b * x + c * x ^ 2 + d * x ^ 3) b 0
  exact (((((hasDerivAt_id' (0:ℝ)).const_mul b).const_add a).fun_add ((hasDerivAt_pow 2 _).const_mul c)).fun_add ((hasDerivAt_pow 3 _).const_mul d)).congr_deriv (by simp)
lemma ddt (C U) : HasDerivAt (fun t => dt (ax C t U)) (dot (adj C) U) 0 :=
  cub (dt C) (dot (adj U) C) (dt U) fun t => by simp only [dt,adj,ax,dot]; ring
lemma dadj (h : PD C) (U W) : HasDerivAt (fun t => dot (adj (ax C t U)) W) ((dot (adj C) U*dot (adj C) W-t4 (adj C) U W)/dt C) 0 :=
  cub (dot (adj C) W) (dot (adj U) W) 0 fun t => by have := h.d; field_simp; simp [dt,adj,ax,dot,t4,bl,mv]; /-> this : 0 < dt C  ⊢ (long) -/ ring
lemma dgen (h : PD C) (U) {s : Sy → ℝ} {a} (d : HasDerivAt (fun t => s (ax C t U)) a 0) (p : 0<s C) (z : ℝ) :
    HasDerivAt (fun t => z/(dt (ax C t U)^2*√(s (ax C t U)))) (-(z/(dt C^2*√(s C)))*(2*dot (adj C) U/dt C+a/(2*s C))) 0 := by
  have := h.d
  --> this : 0 < dt C
  refine ((hasDerivAt_const _ z).fun_div (((ddt C U).fun_pow 2).fun_mul (d.sqrt (by simpa using p.ne'))) (by simp only [ax0]; positivity)).congr_deriv ?_
  --> ⊢ (0 * (dt (ax C 0 U) ^ 2 * √(s (ax C 0 U))) - z * (↑2 * dt (ax C 0 U) ^ (2 - 1) * dot (adj C) U * √(s (ax C 0 U)) + dt (ax C 0 U) ^ 2 * (a / (2 * √(s (ax C 0 U)))))) / (dt (ax C 0 U) ^ 2 * √(s (ax C 0 U))) ^ 2 = -(z / (dt C ^ 2 * √(s C))) * …
  obtain ⟨r,p,e⟩ := exsq p
  --> r : ℝ;  p : 0 < r;  e : s C = r ^ 2
  simp [e,sqrt_sq p.le]; /-> ⊢ -(z * (2 * dt C * dot (adj C) U * r + dt C ^ 2 * (a / (2 * r)))) / (dt C ^ 2 * r) ^ 2 = -(z / (dt C ^ 2 * r) * (2 * dot (adj C) U / dt C + a / (2 * r ^ 2))) -/ field_simp
lemma m1 (h : PD C) (U) : MM (qf U) C = SS C*(5/2*dot (adj C) U/dt C) := by
  have := mder (Pol.c 1).wt h U (fun _ => m0) (dgen h U (s:=dt) (ddt C U) h.d ZZ)
  --> this : MM (fun x => qf U x * 1) C = -(-(ZZ / (dt C ^ 2 * √(dt C))) * (2 * dot (adj C) U / dt C + dot (adj C) U / (2 * dt C)))
  simp only [mul_one] at this; rw [this,SS]; /-> this : MM (fun x => qf U x) C = …  ⊢ -(-(ZZ / (dt C ^ 2 * √(dt C))) * (2 * dot (adj C) U / dt C + dot (adj C) U / (2 * dt C))) = ZZ / (dt C ^ 2 * √(dt C)) * (5 / 2 * dot (adj C) U / dt C) -/ ring
lemma m2 (h : PD C) (U W) : MM (fun x => qf U x*qf W x) C = SS C*(25/4*dot (adj C) U*dot (adj C) W+5/2*t4 (adj C) U W)/dt C^2 := by
  have := h.d
  --> this : 0 < dt C
  rw [mder (pqf W).wt h U (fun _ h => m1 h W) ((dgen h U (s:=dt) (ddt C U) h.d ZZ).fun_mul (((dadj h U W).const_mul (5/2)).fun_div (ddt C U) (by simpa using this.ne')))]
  --> ⊢ -(-(ZZ / (dt C ^ 2 * √(dt C))) * (2 * dot (adj C) U / dt C + dot (adj C) U / (2 * dt C)) * (5 / 2 * dot (adj (ax C 0 U)) W / dt (ax C 0 U)) + ZZ / (dt (ax C 0 U) ^ 2 * √(dt (ax C 0 U))) * ((5 / 2 * ((dot (adj C) U * dot (adj C) W - t4 (adj C) U W) / dt C) * dt (ax C 0 U) - 5 / 2 * dot (adj (ax C 0 U)) W * dot (adj C) U) / dt (ax C 0 U) ^ 2)) = …
  simp only [ax0,SS]; field_simp; /-> ⊢ -(ZZ * 5 * (-(dot (adj C) U * (2 ^ 2 + 1) * dot (adj C) W) + 2 * (dot (adj C) U * dot (adj C) W - t4 (adj C) U W - dot (adj C) U * dot (adj C) W)) * 4) = ZZ * 2 * (2 * dot (adj C) U * dot (adj C) W * 25 + 5 * t4 (adj C) U W * 4) -/ ring
def ou (w : V) : Sy := ⟨w 0*w 0,w 1*w 1,w 2*w 2,w 0*w 1,w 0*w 2,w 1*w 2⟩
def sj (C j) := bl (adj C) (ws j) (ws j)
lemma sje (C j) : sj C j = dot (adj C) (ou (ws j)) := by simp [sj,bl,mv,dot,ou]; /-> ⊢ ws j 0 * (ws j 0 * (adj C).a + ws j 1 * (adj C).d + ws j 2 * (adj C).e) + ws j 1 * (ws j 0 * (adj C).d + ws j 1 * (adj C).b + ws j 2 * (adj C).f) + ws j 2 * (ws j 0 * (adj C).e + ws j 1 * (adj C).f + ws j 2 * (adj C).c) = (adj C).a * (ws j 0 * ws j 0) + (adj C).b * (ws j 1 * ws j 1) + (adj C).c * (ws j 2 * ws j 2) + 2 * ((adj C).d * (ws j 0 * ws j 1) + (adj C).e * (ws j 0 * ws j 2) + (adj C).f * (ws j 1 * ws j 2)) -/ ring
def cr (C j k) := qv C (ws j 1*ws k 2-ws j 2*ws k 1) (ws j 2*ws k 0-ws j 0*ws k 2) (ws j 0*ws k 1-ws j 1*ws k 0)
lemma crp (h : PD C) {j k} (n : j≠k) : 0<cr C j k := h.p (by fin_cases j <;> fin_cases k <;> simp [ws] at n ⊢ <;> norm_num)
lemma cre (C j k) : sj C j*sj C k-bl (adj C) (ws j) (ws k)^2 = dt C*cr C j k := by simp [sj,bl,mv,dt,adj,cr,qv]; ring
lemma sjp (h : PD C) (j) : 0<sj C j := by
  have a : 0 ≤ dt C*sj C j := by
    obtain ⟨e,p,h⟩ := h
    --> e : ℝ;  p : 0 < e;  h : ∀ (x y z : ℝ), e * (x ^ 2 + y ^ 2 + z ^ 2) ≤ qv C x y z
    refine le_trans (by positivity) ((h (mv (adj C) (ws j) 0) (mv (adj C) (ws j) 1) (mv (adj C) (ws j) 2)).trans_eq ?_)
    --> ⊢ qv C (mv (adj C) (ws j) 0) (mv (adj C) (ws j) 1) (mv (adj C) (ws j) 2) = dt C * sj C j
    simp [sj,bl,mv,dt,adj,qv]; ring
  obtain ⟨k,n⟩ := exists_ne j
  --> k : Fin 6;  n : k ≠ j
  refine (nonneg_of_mul_nonneg_right a h.d).lt_of_ne fun z => ?_
  --> z : 0 = sj C j  ⊢ False
  have := cre C k j; rw [←z] at this
  --> this : sj C k * 0 - bl (adj C) (ws k) (ws j) ^ 2 = dt C * cr C k j
  nlinarith [mul_pos h.d (crp h n)]
lemma PD.w (h : PD C) (t : ℝ) (w) : PD (ax C (t^2) (ou w)) := h.le fun x y z => by
  --> ⊢ qv C x y z ≤ qv (ax C (t ^ 2) (ou w)) x y z
  rw [qva]; simp only [qv,ou]; /-> ⊢ C.a * x ^ 2 + C.b * y ^ 2 + C.c * z ^ 2 + 2 * (C.d * x * y + C.e * x * z + C.f * y * z) ≤ C.a * x ^ 2 + C.b * y ^ 2 + C.c * z ^ 2 + 2 * (C.d * x * y + C.e * x * z + C.f * y * z) + t ^ 2 * (w 0 * w 0 * x ^ 2 + w 1 * w 1 * y ^ 2 + w 2 * w 2 * z ^ 2 + 2 * (w 0 * w 1 * x * y + w 0 * w 2 * x * z + w 1 * w 2 * y * z)) -/ nlinarith [sq_nonneg (t*(w 0*x+w 1*y+w 2*z))]
lemma dtw (C t j) : dt (ax C t (ou (ws j))) = dt C+sj C j*t := by simp [sj,bl,mv,dt,adj,ax,ou]; ring
lemma sjw (C t j k) : sj (ax C t (ou (ws k))) j = sj C j+cr C j k*t := by simp [sj,bl,mv,adj,ax,ou,cr,qv]; ring
lemma mtr {f : X → ℝ} (j) (m : Measurable f) (w : Wt fun x => f x*ir j x) (h : PD C) :
    MM (fun x => f x*ir j x) C = 2/√π*∫ t in Set.Ioi (0:ℝ), MM f (ax C (t^2) (ou (ws j))) := by
  have e t x : f x*G0 (ax C (t^2) (ou (ws j))) x = f x*G0 C x*exp (-r2 j x*t^2) := by
    rw [G0a,←mul_assoc]; congr 2; simp only [qf,qv,ou,r2,n2]; ring
  have g x : ∫ t in Set.Ioi (0:ℝ), exp (-r2 j x*t^2) = √π/2*ir j x := by rw [integral_gaussian_Ioi,sqrt_div pi_pos.le,ir]; /-> ⊢ √π / √(r2 j x) / 2 = √π / 2 * (√(r2 j x))⁻¹ -/ ring
  simp only [MM,e]
  --> ⊢ ∫ (x : X), f x * ir j x * G0 C x = 2 / √π * ∫ (t : ℝ) in Set.Ioi 0, ∫ (x : X), f x * G0 C x * rexp (-r2 j x * t ^ 2)
  rw [←integral_integral_swap]
  --> ⊢ ∫ (x : X), f x * ir j x * G0 C x = 2 / √π * ∫ (x : X), ∫ (y : ℝ) in Set.Ioi 0, f x * G0 C x * rexp (-r2 j x * y ^ 2)
  · rw [←integral_const_mul]; refine ic fun x => ?_
    --> x : X
    --> ⊢ f x * ir j x * G0 C x = 2 / √π * ∫ (y : ℝ) in Set.Ioi 0, f x * G0 C x * rexp (-r2 j x * y ^ 2)
    rw [integral_const_mul,g]; /-> ⊢ f x * ir j x * G0 C x = 2 / √π * (f x * G0 C x * (√π / 2 * ir j x)) -/ field_simp
  --> ⊢ Integrable (Function.uncurry fun x t => …) (volume.prod (volume.restrict (Set.Ioi 0)))
  have a := h.g.1.measurable; have b := (pr2 j).sm.continuous.measurable
  --> a : Measurable (G0 C);  b : Measurable (r2 j)
  refine (integrable_prod_iff (Measurable.aestronglyMeasurable (by unfold Function.uncurry; fun_prop))).2 ⟨?_,?_⟩
  --> ⊢ ∀ᵐ (x : X), Integrable (fun y => Function.uncurry (fun x t => …) (x, y)) (volume.restrict (Set.Ioi 0))
  · filter_upwards [r2ae j] with x h; /-> x : X;  h : 0 < r2 j x -/ exact ((integrable_exp_neg_mul_sq h).const_mul (f x*G0 C x)).integrableOn
  --> ⊢ Integrable (fun x => ∫ (y : ℝ) in Set.Ioi 0, ‖Function.uncurry (fun x t => …) (x, y)‖) volume
  refine icg ((w _ h.g).norm.const_mul (√π/2)) fun x => ?_
  --> x : X  ⊢ … = √π / 2 * ‖(fun x => f x * ir j x) x * G0 C x‖
  simp only [Function.uncurry,norm_mul,norm_eq_abs,abs_exp,integral_const_mul,g,abs_of_nonneg (irp j x)]; /-> ⊢ |f x| * |G0 C x| * (√π / 2 * ir j x) = √π / 2 * (|f x| * ir j x * |G0 C x|) -/ ring
lemma jint {d s e p n : ℝ} (d0 : 0<d) (s0 : 0<s) (e0 : 0<e) (p0 : 0<p) (h : s*p-n^2=d*e) {G : ℝ → ℝ}
    (g : ∀ y, HasDerivAt G ((1-e*y^2)/(d+n^2*y^2)^2) y) : ∫ t in Set.Ioi (0:ℝ), ((d+p*t^2)^2*√(s+e*t^2))⁻¹ = G (√e)⁻¹-G 0 := by
  rw [integral_Ioi_of_hasDerivAt_of_nonneg' (g:=fun t => G (t/√(s+e*t^2))) (l:=G (√e)⁻¹) _ (fun _ _ => by positivity)]
  --> ⊢ G (√e)⁻¹ - G (0 / √(s + e * 0 ^ 2)) = G (√e)⁻¹ - G 0
  · simp
  --> ⊢ Tendsto (fun t => G (t / √(s + e * t ^ 2))) atTop (𝓝 (G (√e)⁻¹))
  · refine (g _).continuousAt.tendsto.comp ?_
    --> ⊢ Tendsto (fun t => t / √(s + e * t ^ 2)) atTop (𝓝 (√e)⁻¹)
    have : Tendsto (fun t : ℝ => (√(s*t⁻¹^2+e))⁻¹) atTop (𝓝 (√(s*0^2+e))⁻¹) := (((tendsto_inv_atTop_zero.pow 2).const_mul s).add_const e).sqrt.inv₀ (by positivity)
    rw [show s*0^2+e=e by simp] at this
    --> this : Tendsto (fun t => (√(s * t⁻¹ ^ 2 + e))⁻¹) atTop (𝓝 (√e)⁻¹)
    refine this.congr' ((eventually_gt_atTop 0).mono fun t h => ?_)
    --> t : ℝ;  h : 0 < t  ⊢ (√(s * t⁻¹ ^ 2 + e))⁻¹ = (fun t => t / √(s + e * t ^ 2)) t
    dsimp only
    --> ⊢ (√(s * t⁻¹ ^ 2 + e))⁻¹ = t / √(s + e * t ^ 2)
    rw [show s*t⁻¹^2+e=(s+e*t^2)/t^2 by field_simp,sqrt_div (by positivity),sqrt_sq h.le,inv_div]
  --> ⊢ ∀ x ∈ Set.Ici 0, HasDerivAt (fun t => G (t / √(s + e * t ^ 2))) ((d + p * x ^ 2) ^ 2 * √(s + e * x ^ 2))⁻¹ x
  intro t _
  --> t : ℝ;  a✝ : t ∈ Set.Ici 0
  --> ⊢ HasDerivAt (fun t => G (t / √(s + e * t ^ 2))) ((d + p * t ^ 2) ^ 2 * √(s + e * t ^ 2))⁻¹ t
  refine ((g _).comp t ((hasDerivAt_id' t).fun_div ((((hasDerivAt_pow 2 t).const_mul e).const_add s).sqrt (by positivity)) (by positivity))).congr_deriv ?_
  --> ⊢ (1 - e * (t / √(s + e * t ^ 2)) ^ 2) / (d + n ^ 2 * (t / √(s + e * t ^ 2)) ^ 2) ^ 2 * ((1 * √(s + e * t ^ 2) - t * (e * (↑2 * t ^ (2 - 1)) / (2 * √(s + e * t ^ 2)))) / √(s + e * t ^ 2) ^ 2) = …
  obtain ⟨r,r0,k⟩ := exsq (show 0<s+e*t^2 by positivity)
  --> r : ℝ;  r0 : 0 < r;  k : s + e * t ^ 2 = r ^ 2
  rw [k,sqrt_sq r0.le,show d+n^2*(t/r)^2 = s*(d+p*t^2)/r^2 by field_simp; /-> ⊢ d * r ^ 2 + n ^ 2 * t ^ 2 = s * (d + t ^ 2 * p) -/ linear_combination -d*k-t^2*h]
  --> ⊢ (1 - e * (t / r) ^ 2) / (s * (d + p * t ^ 2) / r ^ 2) ^ 2 * ((1 * r - t * (e * (↑2 * t ^ (2 - 1)) / (2 * r))) / r ^ 2) = ((d + p * t ^ 2) ^ 2 * r)⁻¹
  norm_num; field_simp; rw [←k]; /-> ⊢ (s + e * t ^ 2 - e * t ^ 2) ^ 2 = s ^ 2 -/ ring
lemma jint0 {d s e p : ℝ} (d0 : 0<d) (s0 : 0<s) (e0 : 0<e) (p0 : 0<p) (h : s*p=d*e) : ∫ t in Set.Ioi (0:ℝ), ((d+p*t^2)^2*√(s+e*t^2))⁻¹ = 2/(3*d^2*√e) := by
  rw [jint (n:=0) d0 s0 e0 p0 (by simp [h]) fun y => (((hasDerivAt_id' y).fun_sub ((hasDerivAt_pow 3 y).const_mul (e/3))).div_const (d^2)).congr_deriv (by simp; /-> y : ℝ  ⊢ (1 - e / 3 * (3 * y ^ 2)) / d ^ 2 = (1 - e * y ^ 2) / d ^ 2 -/ ring)]
  --> ⊢ ((√e)⁻¹ - e / 3 * (√e)⁻¹ ^ 3) / d ^ 2 - (0 - e / 3 * 0 ^ 3) / d ^ 2 = 2 / (3 * d ^ 2 * √e)
  obtain ⟨r,r0,rfl⟩ := exsq e0
  --> r : ℝ;  r0 : 0 < r;  e0 : 0 < r ^ 2;  h : s * p = d * r ^ 2
  --> ⊢ ((√(r ^ 2))⁻¹ - r ^ 2 / 3 * (√(r ^ 2))⁻¹ ^ 3) / d ^ 2 - (0 - r ^ 2 / 3 * 0 ^ 3) / d ^ 2 = 2 / (3 * d ^ 2 * √(r ^ 2))
  rw [sqrt_sq r0.le]; field_simp; /-> ⊢ 3 - 1 - r * 0 * (3 - r ^ 2 * 0 ^ 2) = 2 -/ ring
lemma dat {r n : ℝ} (r0 : 0<r) (n0 : n≠0) (e y : ℝ) : HasDerivAt (fun y => ((n^2-e*r^2)/(n*r)*arctan (n/r*y)+(n^2+e*r^2)*(y/(r^2+n^2*y^2)))/(2*r^2*n^2)) ((1-e*y^2)/(r^2+n^2*y^2)^2) y := by
  refine (((((hasDerivAt_id' y).const_mul _).arctan.const_mul _).fun_add (((hasDerivAt_id' y).fun_div (((hasDerivAt_pow 2 y).const_mul _).const_add _) (by positivity)).const_mul _)).div_const _).congr_deriv ?_
  --> ⊢ ((n ^ 2 - e * r ^ 2) / (n * r) * (1 / (1 + (n / r * y) ^ 2) * (n / r * 1)) + (n ^ 2 + e * r ^ 2) * ((1 * (r ^ 2 + n ^ 2 * y ^ 2) - y * (n ^ 2 * (↑2 * y ^ (2 - 1)))) / (r ^ 2 + n ^ 2 * y ^ 2) ^ 2)) / (2 * r ^ 2 * n ^ 2) = (1 - e * y ^ 2) / (r ^ 2 + n ^ 2 * y ^ 2) ^ 2
  norm_num; field_simp; /-> ⊢ (n ^ 2 - e * r ^ 2) * (r ^ 2 + n ^ 2 * y ^ 2) + (n ^ 2 + e * r ^ 2) * (r ^ 2 + n ^ 2 * y ^ 2 - n ^ 2 * y ^ 2 * 2) = n ^ 2 * r ^ 2 * 2 * (1 - e * y ^ 2) -/ ring
lemma c0 (h : PD C) (j) : MM (ir j) C = (ZZ*4/(3*√π))/(dt C^2*√(sj C j)) := by
  have := mtr (f:=fun _ => 1) j measurable_const (by simpa using irw j) h
  --> this : MM (fun x => 1 * ir j x) C = 2 / √π * ∫ (t : ℝ) in Set.Ioi 0, MM (fun x => 1) (ax C (t ^ 2) (ou (ws j)))
  simp only [one_mul,m0 (h.w _ _),SS,dtw,div_eq_mul_inv ZZ,integral_const_mul] at this
  --> this : MM (fun x => ir j x) C = 2 / √π * (ZZ * ∫ (a : ℝ) in Set.Ioi 0, ((dt C + sj C j * a ^ 2) ^ 2 * √(dt C + sj C j * a ^ 2))⁻¹)
  rw [this,jint0 h.d h.d (sjp h j) (sjp h j) rfl]; /-> ⊢ 2 / √π * (ZZ * (2 / (3 * dt C ^ 2 * √(sj C j)))) = ZZ * 4 / (3 * √π) / (dt C ^ 2 * √(sj C j)) -/ ring
def cv (C j) := SS C*(4/(3*√π)*√(dt C)*(√(sj C j))⁻¹)
lemma cve (h : PD C) (j) : (ZZ*4/(3*√π))/(dt C^2*√(sj C j)) = cv C j := by have := h.d; unfold cv SS; /-> this : 0 < dt C  ⊢ … = ZZ / (dt C ^ 2 * √(dt C)) * (4 / (3 * √π) * √(dt C) * (√(sj C j))⁻¹) -/ field_simp
lemma c1 (h : PD C) (U j) : MM (fun x => qf U x*ir j x) C = cv C j*(5/2*dot (adj C) U-dot (ou (mv (adj C) (ws j))) U/(2*sj C j))/dt C := by
  have d := dadj h U (ou (ws j)); simp only [←sje] at d
  --> d : HasDerivAt (fun t => sj (ax C t U) j) ((dot (adj C) U * sj C j - t4 (adj C) U (ou (ws j))) / dt C) 0
  rw [mder (irw j) h U (fun _ h => c0 h j) (dgen h U (s:=fun C => sj C j) d (sjp h j) _),cve h,show t4 (adj C) U (ou (ws j)) = dot (ou (mv (adj C) (ws j))) U by simp [t4,dot,ou,bl,mv]; ring]
  --> ⊢ -(-cv C j * (2 * dot (adj C) U / dt C + (dot (adj C) U * sj C j - dot (ou (mv (adj C) (ws j))) U) / dt C / (2 * sj C j))) = …
  have := h.d; have := sjp h j; field_simp; /-> this✝ : 0 < dt C;  this : 0 < sj C j  ⊢ cv C j * (2 ^ 2 * dot (adj C) U * sj C j + …) = cv C j * (dot (adj C) U * sj C j * 5 - dot (ou (mv (adj C) (ws j))) U) -/ ring
lemma c2' (h : PD C) (j k) : MM (fun x => ir j x*ir k x) C = ZZ*8/(3*π)*∫ t in Set.Ioi (0:ℝ), ((dt C+sj C k*t^2)^2*√(sj C j+cr C j k*t^2))⁻¹ := by
  rw [mtr k (irm j) (irr j k) h]
  --> ⊢ 2 / √π * ∫ (t : ℝ) in Set.Ioi 0, MM (ir j) (ax C (t ^ 2) (ou (ws k))) = …
  simp only [c0 (h.w _ _),dtw,sjw,div_eq_mul_inv (ZZ*4/_),integral_const_mul,←mul_assoc]
  --> ⊢ 2 / √π * (ZZ * 4 / (3 * √π)) * ∫ (a : ℝ) in Set.Ioi 0, ((dt C + sj C k * a ^ 2) ^ 2 * √(sj C j + cr C j k * a ^ 2))⁻¹ = …
  congr 1; field_simp; rw [sq_sqrt pi_pos.le]; /-> ⊢ 2 * ZZ * 4 * π = π * ZZ * 8 -/ ring
def cj (C j k) := cc (sj C j) (sj C k) (bl (adj C) (ws j) (ws k))
lemma c2 (h : PD C) {j k} (n : j≠k) : MM (fun x => ir j x*ir k x) C = SS C*dt C*(4/(3*π))*cj C j k := by
  have e := cre C j k
  --> e : sj C j * sj C k - bl (adj C) (ws j) (ws k) ^ 2 = dt C * cr C j k
  rw [c2' h,cj]
  --> ⊢ ZZ * 8 / (3 * π) * ∫ (t : ℝ) in Set.Ioi 0, ((dt C + sj C k * t ^ 2) ^ 2 * √(sj C j + cr C j k * t ^ 2))⁻¹ = SS C * dt C * (4 / (3 * π)) * cc (sj C j) (sj C k) (bl (adj C) (ws j) (ws k))
  generalize bl (adj C) (ws j) (ws k) = m at *
  --> m : ℝ;  e : sj C j * sj C k - m ^ 2 = dt C * cr C j k
  --> ⊢ … = SS C * dt C * (4 / (3 * π)) * cc (sj C j) (sj C k) m
  simp only [cc,←pow_two,e]
  --> ⊢ … = SS C * dt C * (4 / (3 * π)) * if m = 0 then 4 / (3 * √(dt C * cr C j k)) else (arctan (m / √(dt C * cr C j k)) * (m ^ 2 - dt C * cr C j k) / m + √(dt C * cr C j k)) / m ^ 2
  obtain ⟨r,r0,a⟩ := exsq h.d; obtain ⟨s,s0,b⟩ := exsq (crp h n)
  --> r : ℝ;  r0 : 0 < r;  a : dt C = r ^ 2;  s : ℝ;  s0 : 0 < s;  b : cr C j k = s ^ 2
  rw [SS,sqrt_mul h.d.le]
  --> ⊢ … = ZZ / (dt C ^ 2 * √(dt C)) * dt C * (4 / (3 * π)) * if m = 0 then 4 / (3 * (√(dt C) * √(cr C j k))) else (arctan (m / (√(dt C) * √(cr C j k))) * (m ^ 2 - dt C * cr C j k) / m + √(dt C) * √(cr C j k)) / m ^ 2
  split_ifs with z
  --> z : m = 0  ⊢ … = … * (4 / (3 * (√(dt C) * √(cr C j k))))
  · rw [jint0 h.d (sjp h j) (crp h n) (sjp h k) (by simpa [z] using e),a,b,sqrt_sq r0.le,sqrt_sq s0.le]; field_simp; /-> ⊢ ZZ * 8 * 2 = ZZ * 4 ^ 2 -/ ring
  --> z : ¬m = 0  ⊢ … = … * (… / m ^ 2)
  rw [a,b] at e ⊢
  --> e : sj C j * sj C k - m ^ 2 = r ^ 2 * s ^ 2
  --> ⊢ ZZ * 8 / (3 * π) * ∫ (t : ℝ) in Set.Ioi 0, ((r ^ 2 + sj C k * t ^ 2) ^ 2 * √(sj C j + s ^ 2 * t ^ 2))⁻¹ = ZZ / ((r ^ 2) ^ 2 * √(r ^ 2)) * r ^ 2 * (4 / (3 * π)) * ((arctan (m / (√(r ^ 2) * √(s ^ 2))) * (m ^ 2 - r ^ 2 * s ^ 2) / m + √(r ^ 2) * √(s ^ 2)) / m ^ 2)
  rw [jint (by positivity) (sjp h j) (by positivity) (sjp h k) e (dat r0 z _),sqrt_sq r0.le,sqrt_sq s0.le,show m/r*s⁻¹=m/(r*s) by ring]
  generalize arctan (m/(r*s)) = t
  --> t : ℝ
  --> ⊢ ZZ * 8 / (3 * π) * (((m ^ 2 - s ^ 2 * r ^ 2) / (m * r) * t + (m ^ 2 + s ^ 2 * r ^ 2) * (s⁻¹ / (r ^ 2 + m ^ 2 * s⁻¹ ^ 2))) / (2 * r ^ 2 * m ^ 2) - ((m ^ 2 - s ^ 2 * r ^ 2) / (m * r) * arctan (m / r * 0) + (m ^ 2 + s ^ 2 * r ^ 2) * (0 / (r ^ 2 + m ^ 2 * 0 ^ 2))) / (2 * r ^ 2 * m ^ 2)) = ZZ / ((r ^ 2) ^ 2 * r) * r ^ 2 * (4 / (3 * π)) * ((t * (m ^ 2 - r ^ 2 * s ^ 2) / m + r * s) / m ^ 2)
  simp only [mul_zero,arctan_zero,zero_div,add_zero,sub_zero]; field_simp; /-> ⊢ ZZ * 8 * ((m ^ 2 - s ^ 2 * r ^ 2) * t * (s ^ 2 * r ^ 2 + m ^ 2) + m * s * r * (m ^ 2 + s ^ 2 * r ^ 2)) = ZZ * (s ^ 2 * r ^ 2 + m ^ 2) * 2 * 4 * ((m ^ 2 - s ^ 2 * r ^ 2) * t + m * s * r) -/ ring
lemma c2s (h : PD C) (j) : MM (fun x => ir j x*ir j x) C = SS C*dt C*(2/3)/sj C j := by
  obtain ⟨r,r0,a⟩ := exsq h.d; obtain ⟨s,s0,b⟩ := exsq (sjp h j)
  --> r : ℝ;  r0 : 0 < r;  a : dt C = r ^ 2;  s : ℝ;  s0 : 0 < s;  b : sj C j = s ^ 2
  rw [c2' h,show cr C j j=0 by unfold cr qv; ring,SS,a,b]
  --> ⊢ ZZ * 8 / (3 * π) * ∫ (t : ℝ) in Set.Ioi 0, ((r ^ 2 + s ^ 2 * t ^ 2) ^ 2 * √(s ^ 2 + 0 * t ^ 2))⁻¹ = ZZ / ((r ^ 2) ^ 2 * √(r ^ 2)) * r ^ 2 * (2 / 3) / s ^ 2
  simp only [zero_mul,add_zero,sqrt_sq r0.le,sqrt_sq s0.le]
  --> ⊢ ZZ * 8 / (3 * π) * ∫ (t : ℝ) in Set.Ioi 0, ((r ^ 2 + s ^ 2 * t ^ 2) ^ 2 * s)⁻¹ = ZZ / ((r ^ 2) ^ 2 * r) * r ^ 2 * (2 / 3) / s ^ 2
  have l : Tendsto (fun y : ℝ => y/(r^2+s^2*y^2)) atTop (𝓝 0) := by
    refine squeeze_zero' ((eventually_gt_atTop 0).mono fun t h => by positivity) ((eventually_gt_atTop 0).mono fun t h => ?_) (tendsto_id.const_mul_atTop (pow_pos s0 2)).inv_tendsto_atTop
    --> t : ℝ;  h : 0 < t  ⊢ t / (r ^ 2 + s ^ 2 * t ^ 2) ≤ (fun x => s ^ 2 * id x)⁻¹ t
    show _ ≤ (s^2*t)⁻¹; field_simp; /-> ⊢ t ^ 2 * s ^ 2 ≤ r ^ 2 + t ^ 2 * s ^ 2 -/ nlinarith
  have m : Tendsto (fun y : ℝ => arctan (s/r*y)) atTop (𝓝 (π/2)) := (tendsto_arctan_atTop.mono_right nhdsWithin_le_nhds).comp (tendsto_id.const_mul_atTop (by positivity))
  rw [integral_Ioi_of_hasDerivAt_of_nonneg' (g':=fun t => ((r^2+s^2*t^2)^2*s)⁻¹) (fun y _ => ((dat r0 s0.ne' 0 y).div_const s).congr_deriv (by field_simp; ring)) (fun _ _ => by positivity) ((((m.const_mul _).add (l.const_mul _)).div_const _).div_const _)]
  --> ⊢ ZZ * 8 / (3 * π) * (((s ^ 2 - 0 * r ^ 2) / (s * r) * (π / 2) + (s ^ 2 + 0 * r ^ 2) * 0) / (2 * r ^ 2 * s ^ 2) / s - ((s ^ 2 - 0 * r ^ 2) / (s * r) * arctan (s / r * 0) + (s ^ 2 + 0 * r ^ 2) * (0 / (r ^ 2 + s ^ 2 * 0 ^ 2))) / (2 * r ^ 2 * s ^ 2) / s) = …
  simp; field_simp; /-> ⊢ ZZ * 8 = ZZ * 2 ^ 3 -/ ring
def V1 (C) := ka*√(dt C)*∑ j, (√(sj C j))⁻¹
def V2 (C) := dt C*(k2*∑ j, (sj C j)⁻¹+k3*∑ j, ∑ k, if k<j then cj C j k else 0)
def GG (C : Sy) : Sy := let g := fun a b => ∑ j, (√(sj C j))⁻¹*(sj C j)⁻¹*mv (adj C) (ws j) a*mv (adj C) (ws j) b; ⟨g 0 0,g 1 1,g 2 2,g 0 1,g 0 2,g 1 2⟩
lemma mh {f a} (w : Wt f) (h : PD C) (e : MM f C=a) : HI (fun x => f x*G0 C x) a := ⟨w _ h.g,e⟩
lemma lam2 : lam^2 = 1/0.0037 := by rw [lam,inv_pow,sq_sqrt] <;> norm_num
lemma kae : ka = lam*(4/(3*√π)) := by unfold ka lam; generalize √0.0037=a; /-> a : ℝ  ⊢ 4 / (3 * √π * a) = a⁻¹ * (4 / (3 * √π)) -/ ring
lemma v0 (h : PD C) : HI (fun x => VC x*G0 C x) (SS C*V1 C) :=
  ((HI.sum (s:=univ) fun j _ => mh (irw j) h ((c0 h j).trans (cve h j))).c lam).to (fun x => by simp only [VC,mul_assoc,sum_mul]) (by simp only [V1,cv,←mul_sum,kae]; /-> ⊢ SS C * (lam * (4 / (3 * √π)) * √(dt C) * ∑ j, (√(sj C j))⁻¹) = lam * (SS C * (4 / (3 * √π) * √(dt C) * ∑ j, (√(sj C j))⁻¹)) -/ ring)
lemma v1 (h : PD C) (U) : HI (fun x => qf U x*VC x*G0 C x) (SS C*(V1 C*(5/2)*dot (adj C) U-ka*√(dt C)/2*dot (GG C) U)/dt C) :=
  ((HI.sum (s:=univ) fun j _ => mh ((irw j).pol (pqf U)) h (c1 h U j)).c lam).to (fun x => by simp only [VC,Fin.sum_univ_six]; ring) (by simp only [V1,cv,kae,GG,dot,ou,Fin.sum_univ_six]; ring)
lemma v2 (h : PD C) : HI (fun x => VC x^2*G0 C x) (SS C*V2 C) :=
  (((HI.sum (s:=univ) fun j _ => mh (irr j j) h (c2s h j)).add ((HI.sum (s:=univ) fun j _ => HI.sum (s:=univ.filter (·<j)) fun k m => mh (irr j k) h (c2 h (mem_filter.1 m).2.ne')).c 2)).c (lam^2)).to
    (fun x => by simp only [VC,sum_filter,Fin.sum_univ_six,Fin.reduceLT,if_true,if_false]; ring) (by simp only [lam2,V2,k2,k3,sum_filter,Fin.sum_univ_six,Fin.reduceLT,if_true,if_false]; ring)
end Q
end
end
section
open MeasureTheory Real Filter Topology Finset Numerics
noncomputable section
namespace Q
set_option maxHeartbeats 1000000
def sqm (A : Sy) : Sy := ⟨A.a*A.a+A.d*A.d+A.e*A.e,A.d*A.d+A.b*A.b+A.f*A.f,A.e*A.e+A.f*A.f+A.c*A.c,A.a*A.d+A.d*A.b+A.e*A.f,A.a*A.e+A.d*A.f+A.e*A.c,A.d*A.e+A.b*A.f+A.f*A.c⟩
def um (P A : Sy) (x : ℝ) := ax (ax ⟨1/2-2*x^2,1/2-2*x^2,1/2-2*x^2,0,0,0⟩ (-2) P) (-4*x) A
def sh (A : Sy) (x : ℝ) : Sy := ⟨A.a+x,A.b+x,A.c+x,A.d,A.e,A.f⟩
def tm (e : ℝ) (A : Sy) := 5*(A.a+A.b+A.c)-e
def UA (A) := um (sqm A) A 0
lemma UAs (A x) : UA (sh A x) = um (sqm A) A x := by ext <;> simp only [UA,um,sqm,sh,ax] <;> ring
def ph (A : Sy) (x : X) := dX x*exp (-qf A x)
def rs (e : ℝ) (A : Sy) (x : X) := (tm e A+qf (UA A) x+VC x)*ph A x
def ad (A B : Sy) : Sy := ⟨A.a+B.a,A.b+B.b,A.c+B.c,A.d+B.d,A.e+B.e,A.f+B.f⟩
variable {A B : Sy} {f g R R' : X → ℝ}
lemma PD.s (h : PD A) {x} (p : 0 ≤ x) : PD (sh A x) := h.le fun a b c => by
  --> ⊢ qv A a b c ≤ qv (sh A x) a b c
  have : 0 ≤ x*(a^2+b^2+c^2) := by positivity
  simp only [qv,sh]; /-> ⊢ A.a * a ^ 2 + A.b * b ^ 2 + A.c * c ^ 2 + 2 * (A.d * a * b + A.e * a * c + A.f * b * c) ≤ (A.a + x) * a ^ 2 + (A.b + x) * b ^ 2 + (A.c + x) * c ^ 2 + 2 * (A.d * a * b + A.e * a * c + A.f * b * c) -/ linarith
lemma ade (A B) : ad A B = ax A 1 B := by simp [ad,ax]
lemma PD.ad (h : PD A) (k : PD B) : PD (ad A B) := h.le fun a b c => by
  --> ⊢ qv A a b c ≤ qv (Q.ad A B) a b c
  obtain ⟨e,p,k⟩ := k; rw [ade,qva,one_mul]; /-> e : ℝ;  p : 0 < e;  k : ∀ (x y z : ℝ), e * (x ^ 2 + y ^ 2 + z ^ 2) ≤ qv B x y z  ⊢ qv A a b c ≤ qv A a b c + qv B a b c -/ exact le_add_of_nonneg_right (le_trans (by positivity) (k a b c))
lemma G0e (A B x) : G0 (ad A B) x = ph A x*ph B x := by rw [ade,G0a,one_mul,G0,ph,ph]; /-> ⊢ dX x ^ 2 * rexp (-qf A x) * rexp (-qf B x) = dX x * rexp (-qf A x) * (dX x * rexp (-qf B x)) -/ ring
lemma PD.good (h : PD A) : Good (ph A) := (Good.ex (pqf A).neg h.r).pol pdX
def prim (J G : Sy) (u v w gs t s : ℝ) (U W : Sy) := (t+v+5/2*u*dot J U)*(s+v+5/2*u*dot J W)+w-v^2+5/2*u^2*t4 J U W-gs/2*(dot G U+dot G W)
def pr (C) := prim (adj C) (GG C) (dt C)⁻¹ (V1 C) (V2 C) (ka*√(dt C)*(dt C)⁻¹)
lemma kpp (a : PD A) (b : PD B) : HI (fun x => ph A x*ph B x) (SS (ad A B)) := (mh (Pol.c 1).wt (a.ad b) (m0 (a.ad b))).to (by simp [G0e]) rfl
lemma kpr (e) (a : PD A) (b : PD B) : HI (fun x => ph A x*rs e B x) (SS (ad A B)*(tm e B+V1 (ad A B)+5/2*dot (adj (ad A B)) (UA B)/dt (ad A B))) :=
  ((((kpp a b).c (tm e B)).add (v0 (a.ad b))).add (mh (pqf (UA B)).wt (a.ad b) (m1 (a.ad b) _))).to (fun x => by simp only [G0e,rs]; ring) (by ring)
lemma krr (e) (a : PD A) (b : PD B) : HI (fun x => rs e A x*rs e B x) (SS (ad A B)*pr (ad A B) (tm e A) (tm e B) (UA A) (UA B)) := by
  have h := a.ad b
  --> h : PD (ad A B)
  exact (((((((kpr e a b).c (tm e A)).add (((v0 h).add (mh (pqf _).wt h (m1 h (UA A)))).c (tm e B))).add (v1 h (UA A))).add (v1 h (UA B))).add (v2 h)).add (mh ((pqf _).mul (pqf _)).wt h (m2 h (UA A) (UA B)))).to (fun x => by simp only [G0e,rs]; ring) (by simp only [pr,prim]; ring)
structure Res (e : ℝ) (f R : X → ℝ) : Prop where
  g : Good f
  l : MemLp R 2
  b : ∀ g, Good g → HI (fun x => g x*R x) (BB e g f)
lemma Res.add {e} (a : Res e f R) (b : Res e g R') : Res e (fun x => f x+g x) (fun x => R x+R' x) :=
  ⟨a.g.add b.g,a.l.add b.l,fun k h => ((a.b k h).add (b.b k h)).to (fun _ => by ring) (((BBh e h a.g).add (BBh e h b.g)).eq fun x => by simp only [bd,D_add a.g.sm b.g.sm,Fin.sum_univ_three]; ring)⟩
lemma Res.c {e} (a : Res e f R) (c : ℝ) : Res e (fun x => c*f x) (fun x => c*R x) :=
  ⟨a.g.c c,a.l.const_mul c,fun k h => ((a.b k h).c c).to (fun _ => by ring) (((BBh e h a.g).c c).eq fun x => by simp only [bd,D_cm a.g.sm,Fin.sum_univ_three]; ring)⟩
lemma Res.sum {e} {n : ℕ} {f R : ℕ → X → ℝ} (h : ∀ i<n, Res e (f i) (R i)) : Res e (fun x => ∑ i ∈ range n, f i x) (fun x => ∑ i ∈ range n, R i x) := by
  induction n with
  --> h : ∀ i < 0, Res e (f i) (R i)  ⊢ Res e (fun x => ∑ i ∈ range 0, f i x) fun x => ∑ i ∈ range 0, R i x
  | zero => exact ⟨Good.zero,Rap.zero.l2,fun _ _ => by simp [HI,BB,bd,D_c]⟩
  --> k : (∀ i < n, Res e (f i) (R i)) → Res e (fun x => ∑ i ∈ range n, f i x) fun x => ∑ i ∈ range n, R i x
  --> h : ∀ i < n + 1, Res e (f i) (R i)
  --> ⊢ Res e (fun x => ∑ i ∈ range (n + 1), f i x) fun x => ∑ i ∈ range (n + 1), R i x
  | succ n k => simp only [sum_range_succ]; /-> ⊢ Res e (fun x => ∑ i ∈ range n, f i x + f n x) fun x => ∑ i ∈ range n, R i x + R n x -/ exact (k fun i _ => h i (by omega)).add (h n (by simp))
lemma quadD {p : X → ℝ} (h : Pol p) {v : X} (a : ℝ) (b : X → ℝ) (k : ∀ x (t : ℝ), p (x+t•v) = p x+b x*t+a*t^2) : D v p = b ∧ D v (D v p) = fun _ => 2*a := by
  have e : D v p=b := funext fun x => h.sm.eq (cub (p x) a 0 fun t => by rw [k]; /-> x : X;  t : ℝ  ⊢ p x + b x * t + a * t ^ 2 = p x + b x * t + a * t ^ 2 + 0 * t ^ 3 -/ ring)
  refine ⟨e,funext fun x => (h.der v).sm.eq (cub (b x) 0 0 fun t => ?_)⟩
  --> x : X;  t : ℝ  ⊢ D v p (x + t • v) = b x + 2 * a * t + 0 * t ^ 2 + 0 * t ^ 3
  have := k (x+t•v) 1
  --> this : p (x + t • v + 1 • v) = p (x + t • v) + b (x + t • v) * 1 + a * 1 ^ 2
  rw [add_assoc,←add_smul,k,k] at this; rw [e]; /-> this : p x + b x * (t + 1) + a * (t + 1) ^ 2 = p x + b x * t + a * t ^ 2 + b (x + t • v) * 1 + a * 1 ^ 2  ⊢ b (x + t • v) = b x + 2 * a * t + 0 * t ^ 2 + 0 * t ^ 3 -/ linarith
def co3 (x : X) (i k : Fin 3) := x (i+1) (k+1)*x (i+2) (k+2)-x (i+1) (k+2)*x (i+2) (k+1)
lemma PD.res (h : PD A) (e) : Res e (ph A) (rs e A) := by
  have q := (pqf A).neg
  --> q : Pol fun x => -qf A x
  have d {p} (k : Pol p) v : D v (fun x => p x*exp (-qf A x)) = fun x => (D v p x+p x*D v (fun x => -qf A x) x)*exp (-qf A x) := by
    rw [D_mul k.sm q.sm.exp,D_exp q.sm]; ext; /-> ⊢ p x✝ * (fun x => rexp (-qf A x) * D v (fun x => -qf A x) x) x✝ + rexp (-qf A x✝) * D v p x✝ = (D v p x✝ + p x✝ * D v (fun x => -qf A x) x✝) * rexp (-qf A x✝) -/ ring
  have p v := (pdX.der v).add (pdX.mul (q.der v))
  --> p : ∀ (v : X), Pol fun x => D v dX x + dX x * D v (fun x => -qf A x) x
  have G v : Good (D v (ph A)) := by unfold ph; rw [d pdX]; /-> ⊢ Good fun x => (D v dX x + dX x * D v (fun x => -qf A x) x) * rexp (-qf A x) -/ exact (Good.ex q h.r).pol (p v)
  have a i k := quadD pdX (v:=ee i k) 0 (co3 · i k) fun x t => by fin_cases i <;> fin_cases k <;> simp [dX,ee,co3] <;> ring
  --> a : ∀ (i k : Fin 3), (D (ee i k) dX = fun x => co3 x i k) ∧ D (ee i k) (D (ee i k) dX) = fun x => 2 * 0
  have b i k := quadD q (v:=ee i k) (-![A.a,A.b,A.c] i) (fun x => -2*mv A (x · k) i) fun x t => by fin_cases i <;> fin_cases k <;> simp [qf,qv,ee,mv] <;> ring
  --> b : ∀ (i k : Fin 3), ((D (ee i k) fun x => -qf A x) = fun x => -2 * mv A (fun x_1 => x x_1 k) i) ∧ D (ee i k) (D (ee i k) fun x => -qf A x) = fun x => 2 * -![A.a, A.b, A.c] i
  have l x : rs e A x = UU e x*ph A x-(∑ i, ∑ k, D (ee i k) (D (ee i k) (ph A)) x)/2 := by
    unfold rs ph
    --> ⊢ (tm e A + qf (UA A) x + VC x) * (dX x * rexp (-qf A x)) = UU e x * (dX x * rexp (-qf A x)) - (∑ i, ∑ k, D (ee i k) (D (ee i k) fun x => dX x * rexp (-qf A x)) x) / 2
    simp only [d pdX,d (p _),D_add (pdX.der _).sm (pdX.mul (q.der _)).sm,D_mul pdX.sm (q.der _).sm,(a _ _).2,(b _ _).2]
    --> ⊢ … = UU e x * (dX x * rexp (-qf A x)) - (∑ x_1, ∑ x_2, (2 * 0 + (dX x * (2 * -![A.a, A.b, A.c] x_1) + D (ee x_1 x_2) (fun x => -qf A x) x * D (ee x_1 x_2) dX x) + (D (ee x_1 x_2) dX x + dX x * D (ee x_1 x_2) (fun x => -qf A x) x) * D (ee x_1 x_2) (fun x => -qf A x) x) * rexp (-qf A x)) / 2
    simp only [(a _ _).1,(b _ _).1,Fin.sum_univ_three]
    generalize exp (-qf A x) = z
    --> z : ℝ  ⊢ (long)
    simp [co3,mv,dX,UU,rho,n2,qf,qv,UA,um,ax,sqm,tm]; ring
  refine ⟨h.good,(memLp_two_iff_integrable_sq ((((pqf _).sm.continuous.measurable.const_add _).add VCm).mul h.good.r.1.measurable).aestronglyMeasurable).2 (icg (krr e h h).1 fun _ => pow_two _),fun g k => ?_⟩
  --> g : X → ℝ;  k : Good g  ⊢ HI (fun x => g x * rs e A x) (BB e g (ph A))
  exact ((BBh e k h.good).add ((HI.sum (s:=univ) fun i _ => HI.sum (s:=univ) fun j _ => ibp k (G (ee i j)) (ee i j)).c (-1/2))).to (fun x => by simp only [l,bd,Fin.sum_univ_three]; ring) (by simp)
def gs (i : Fin 3) (A : Sy) : Sy := match i with
 | 0 => ⟨A.b,A.a,A.c,A.d,A.f,A.e⟩
 | 1 => ⟨A.a,A.c,A.b,A.e,A.d,A.f⟩
 | 2 => ⟨A.a,A.b,A.c,A.d,-A.e,-A.f⟩
def pm (p : ℕ) (A : Sy) : Sy := ⟨pa p A.a A.b A.c A.d A.e A.f,pb p A.a A.b A.c A.d A.e A.f,pc p A.a A.b A.c A.d A.e A.f,pd p A.a A.b A.c A.d A.e A.f,pe p A.a A.b A.c A.d A.e A.f,pf p A.a A.b A.c A.d A.e A.f⟩
lemma pmw (A) : (List.range 24).map (pm · A) = [A,gs 0 (A),gs 1 (A),gs 2 (A),gs 1 (gs 0 (A)),gs 2 (gs 0 (A)),gs 0 (gs 1 (A)),gs 2 (gs 1 (A)),gs 1 (gs 2 (A)),gs 0 (gs 1 (gs 0 (A))),gs 2 (gs 1 (gs 0 (A))),gs 1 (gs 2 (gs 0 (A))),gs 2 (gs 0 (gs 1 (A))),gs 1 (gs 2 (gs 1 (A))),gs 0 (gs 1 (gs 2 (A))),gs 2 (gs 1 (gs 2 (A))),gs 2 (gs 0 (gs 1 (gs 0 (A)))),gs 1 (gs 2 (gs 1 (gs 0 (A)))),gs 0 (gs 1 (gs 2 (gs 0 (A)))),gs 2 (gs 1 (gs 2 (gs 0 (A)))),gs 1 (gs 2 (gs 0 (gs 1 (A)))),gs 0 (gs 1 (gs 2 (gs 1 (A)))),gs 2 (gs 1 (gs 2 (gs 1 (A)))),gs 2 (gs 0 (gs 1 (gs 2 (A))))] := by
  simp [List.range_succ,pm,pa,pb,pc,pd,pe,pf,gs]
lemma pmi {P : Sy → Prop} (h : P A) (s : ∀ i A, P A → P (gs i A)) {p} (l : p<24) : P (pm p A) := by
  suffices ∀ B ∈ (List.range 24).map (pm · A), P B from this _ (List.mem_map_of_mem (List.mem_range.2 l))
  --> ⊢ ∀ B ∈ List.map (fun x => pm x A) (List.range 24), P B
  rw [pmw]; simp [s,h]
  all_goals (repeat' apply And.intro) <;> (repeat with_reducible apply s) <;> exact h
def OS (F : Sy → ℝ) (A) := ∑ p ∈ range 24, F (pm p A)
lemma OSg (F : Sy → ℝ) (i A) : OS (fun A => F (gs i A)) A = OS F A := by
  have h F : OS F A = (((List.range 24).map (pm · A)).map F).sum := by rw [List.map_map]; /-> ⊢ OS F A = (List.map (F ∘ fun x => pm x A) (List.range 24)).sum -/ rfl
  simp only [h,pmw]; obtain ⟨a,b,c,d,e,f⟩ := A
  --> a b c d e f : ℝ
  --> h : ∀ (F : Sy → ℝ), OS F { a := a, b := b, c := c, d := d, e := e, f := f } = (List.map F (List.map (fun x => pm x { a := a, b := b, c := c, d := d, e := e, f := f }) (List.range 24))).sum
  --> ⊢ (long)
  fin_cases i <;> simp only [List.map,List.sum_cons,List.sum_nil,gs,neg_neg] <;> ring
lemma PD.pm (h : PD A) {p} (l : p<24) : PD (pm p A) := pmi h (fun i A ⟨e,p,h⟩ => ⟨e,p,fun x y z => by
  --> ⊢ e * (x ^ 2 + y ^ 2 + z ^ 2) ≤ qv (gs i A) x y z
  fin_cases i <;> simp only [qv,gs] at * <;> linarith [h y x z,h x z y,h x y (-z)]⟩) l
def Cov (P : Sy → X → ℝ) := ∀ i A x, P (gs i A) (gx i x) = sg i*P A x
lemma qfg (i A x) : qf (gs i A) (gx i x) = qf A x := by fin_cases i <;> simp [qf,qv,gs,gx] <;> ring
lemma phc : Cov ph := fun i A x => by
  --> ⊢ ph (gs i A) ((gx i) x) = sg i * ph A x
  rw [ph,ph,qfg,←mul_assoc]; congr 1; /-> ⊢ dX ((gx i) x) = sg i * dX x -/ fin_cases i <;> simp [dX,gx,sg] <;> ring
lemma rsc (e) : Cov (rs e) := fun i A x => by
  --> ⊢ rs e (gs i A) ((gx i) x) = sg i * rs e A x
  have a : UA (gs i A) = gs i (UA A) := by fin_cases i <;> ext <;> simp only [UA,um,ax,sqm,gs] <;> ring
  have b : tm e (gs i A) = tm e A := by fin_cases i <;> simp only [tm,gs] <;> ring
  rw [rs,rs,a,b,qfg,VCg,phc]; /-> ⊢ (tm e A + qf (UA A) x + VC x) * (sg i * ph A x) = sg i * ((tm e A + qf (UA A) x + VC x) * ph A x) -/ ring
def An (n : ℕ) : Sy := ⟨ga n 0,ga n 1,ga n 2,ga n 3,ga n 4,ga n 5⟩
def blk (P : Sy → X → ℝ) (n : ℕ) (A : Sy) (x : X) := ∑ m ∈ range 8, co n m*P (sh A ((m:ℝ)/32)) x
lemma Cov.blk {P} (h : Cov P) (n) : Cov (blk P n) := fun i A x => by
  --> ⊢ Q.blk P n (gs i A) ((gx i) x) = sg i * Q.blk P n A x
  have t : sh (gs i A) = fun t => gs i (sh A t) := by fin_cases i <;> rfl
  simp only [Q.blk,t,h i,mul_sum,mul_left_comm]
def Ph (P n x) := OS (blk P n · x) (An n)
lemma Cov.an {P} (h : Cov P) (n) : Anti (Ph P n) := fun i x => by
  --> ⊢ Ph P n ((gx i) x) = sg i * Ph P n x
  rw [Ph,←OSg _ i]; /-> ⊢ OS (fun A => Q.blk P n (gs i A) ((gx i) x)) (An n) = sg i * Ph P n x -/ simp only [h.blk n i,Ph,OS,mul_sum]
lemma Anp (F : Facts) {n} (h : n<NG) : PD (An n) := ⟨0.000001,by norm_num,fun x y z => by
  --> ⊢ 1e-6 * (x ^ 2 + y ^ 2 + z ^ 2) ≤ qv (An n) x y z
  have := F.2.2.2.2.2.1 n h fun i => if i=0 then x else if i=1 then y else z
  --> this : 0 ≤ ∑ i ∈ range 3, ∑ j ∈ range 3, (if i = 0 then x else if i = 1 then y else z) * (fun i j => if i = j then ga n i - 1e-6 else ga n (i + j + 2)) i j * if j = 0 then x else if j = 1 then y else z
  simp [sum_range_succ] at this; simp only [qv,An]; /-> this : 0 ≤ x * (ga n 0 - 1e-6) * x + x * ga n 3 * y + x * ga n 4 * z + (y * ga n 3 * x + y * (ga n 1 - 1e-6) * y + y * ga n 5 * z) + (z * ga n 4 * x + z * ga n 5 * y + z * (ga n 2 - 1e-6) * z)  ⊢ 1e-6 * (x ^ 2 + y ^ 2 + z ^ 2) ≤ ga n 0 * x ^ 2 + ga n 1 * y ^ 2 + ga n 2 * z ^ 2 + 2 * (ga n 3 * x * y + ga n 4 * x * z + ga n 5 * y * z) -/ linarith⟩
lemma Phr (F : Facts) (e) {n} (h : n<NG) : Res e (Ph ph n) (Ph (rs e) n) := by
  unfold Ph OS blk
  --> ⊢ Res e (fun x => ∑ p ∈ range 24, (fun x_1 => ∑ m ∈ range 8, co n m * ph (sh x_1 (↑m / 32)) x) (pm p (An n))) fun x => ∑ p ∈ range 24, (fun x_1 => ∑ m ∈ range 8, co n m * rs e (sh x_1 (↑m / 32)) x) (pm p (An n))
  exact Res.sum fun _ l => Res.sum fun m _ => ((((Anp F h).pm l).s (x:=m/32) (by positivity)).res e).c (co n m)
def KS (K : Sy → Sy → ℝ) (n l) := OS (fun B => ∑ a ∈ range 8, ∑ b ∈ range 8, co n a*co l b*K (sh (An n) ((a:ℝ)/32)) (sh B ((b:ℝ)/32))) (An l)
lemma Phi (F : Facts) {P R} (p : Cov P) (r : Cov R) {K : Sy → Sy → ℝ} (k : ∀ {A B}, PD A → PD B → HI (fun x => P A x*R B x) (K A B)) {n l} (hn : n<NG) (hl : l<NG) :
    HI (fun x => Ph P n x*Ph R l x) (24*KS K n l) := by
  have a A (h : PD A) := (HI.sum (s:=range 24) fun p m => HI.sum (s:=range 8) fun a _ => HI.sum (s:=range 8) fun b _ => (k (h.s (x:=a/32) (by positivity)) (((Anp F hl).pm (mem_range.1 m)).s (x:=b/32) (by positivity))).c (co n a*co l b)).to (g:=fun x => blk P n A x*Ph R l x) (fun x => by
    --> A : Sy;  h : PD A;  x : X
    --> ⊢ blk P n A x * Ph R l x = ∑ i ∈ range 24, ∑ i_1 ∈ range 8, ∑ i_2 ∈ range 8, co n i_1 * co l i_2 * (P (sh A (↑i_1 / 32)) x * R (sh (pm i (An l)) (↑i_2 / 32)) x)
    rw [Ph,OS,mul_sum]; simp only [blk,sum_mul_sum]
    --> ⊢ ∑ i ∈ range 24, ∑ i_1 ∈ range 8, ∑ j ∈ range 8, co n i_1 * P (sh A (↑i_1 / 32)) x * (co l j * R (sh (pm i (An l)) (↑j / 32)) x) = …
    iterate 3 refine sum_congr rfl fun _ _ => ?_
    --> x✝⁴ : x✝⁵ ∈ range 24;  x✝² : x✝³ ∈ range 8;  x✝ : x✝¹ ∈ range 8
    --> ⊢ co n x✝³ * P (sh A (↑x✝³ / 32)) x * (co l x✝¹ * R (sh (pm x✝⁵ (An l)) (↑x✝¹ / 32)) x) = co n x✝³ * co l x✝¹ * (P (sh A (↑x✝³ / 32)) x * R (sh (pm x✝⁵ (An l)) (↑x✝¹ / 32)) x)
    ring) rfl
  --> a : ∀ (A : Sy), PD A → HI (fun x => blk P n A x * Ph R l x) (∑ i ∈ range 24, ∑ i_1 ∈ range 8, ∑ i_2 ∈ range 8, co n i_1 * co l i_2 * K (sh A (↑i_1 / 32)) (sh (pm i (An l)) (↑i_2 / 32)))
  have b q (m : q ∈ range 24) : HI (fun x => blk P n (pm q (An n)) x*Ph R l x) (KS K n l) := by
    refine ⟨(a _ ((Anp F hn).pm (mem_range.1 m))).1,pmi (P:=fun A => ∫ x, blk P n A x*Ph R l x = KS K n l) (a _ (Anp F hn)).2 (fun i A h => ?_) (mem_range.1 m)⟩
    --> i : Fin 3;  A : Sy;  h : ∫ (x : X), blk P n A x * Ph R l x = KS K n l
    --> ⊢ ∫ (x : X), blk P n (gs i A) x * Ph R l x = KS K n l
    rw [←h,←chi (gx i) (gxx i)]; refine ic fun x => ?_
    --> x : X  ⊢ blk P n (gs i A) ((gx i) x) * Ph R l ((gx i) x) = blk P n A x * Ph R l x
    rw [p.blk n,r.an l,mul_mul_mul_comm,←pow_two,sg2,one_mul]
  exact (HI.sum b).to (fun x => by rw [Ph,OS,sum_mul]) (by simp)
end Q
end
end
section
open MeasureTheory Real Filter Topology Finset Numerics
noncomputable section
namespace Q
set_option maxHeartbeats 1000000
abbrev WT := ℕ → ℕ → ℝ
def fin' (J A B P Q G : Sy) (u v t g : ℝ) (w : WT) := Numerics.fin J.a J.b J.c J.d J.e J.f A.a A.b A.c A.d A.e A.f B.a B.b B.c B.d B.e B.f P.a P.b P.c P.d P.e P.f Q.a Q.b Q.c Q.d Q.e Q.f G.a G.b G.c G.d G.e G.f  u v t g (w 0 0) (w 0 1) (w 0 2) (w 1 0) (w 1 1) (w 1 2) (w 2 0) (w 2 1) (w 2 2)
def big' (A B P Q : Sy) (x : ℝ) (w : WT) := big A.a A.b A.c A.d A.e A.f B.a B.b B.c B.d B.e B.f P.a P.b P.c P.d P.e P.f Q.a Q.b Q.c Q.d Q.e Q.f  x (w 0 0) (w 0 1) (w 0 2) (w 1 0) (w 1 1) (w 1 2) (w 2 0) (w 2 1) (w 2 2)
def small' (A B Q : Sy) (x : ℝ) (w : WT) := small A.a A.b A.c A.d A.e A.f B.a B.b B.c B.d B.e B.f Q.a Q.b Q.c Q.d Q.e Q.f  x (w 0 0) (w 0 1) (w 0 2)
def S1 (C) := (dt C)⁻¹*(dt C)⁻¹/√(dt C)
lemma SSe (C) : SS C = ZZ*S1 C := by unfold SS S1; /-> ⊢ ZZ / (dt C ^ 2 * √(dt C)) = ZZ * ((dt C)⁻¹ * (dt C)⁻¹ / √(dt C)) -/ ring
lemma bige (A B P Q x w) : big' A B P Q x w = let C := sh (ad A B) x; S1 C*fin' (adj C) A B P Q (GG C) (dt C)⁻¹ (V1 C) (V2 C) (ka*√(dt C)*(dt C)⁻¹) w := by
  extract_lets C
  --> C : Sy
  --> ⊢ big' A B P Q x w = S1 C * fin' (adj C) A B P Q (GG C) (dt C)⁻¹ (V1 C) (V2 C) (ka * √(dt C) * (dt C)⁻¹) w
  simp only [S1,fin',GG,V1,V2,cj,sj,bl,mv,ws,Fin.sum_univ_six,Fin.reduceLT,if_true,if_false,Matrix.cons_val,one_mul,zero_mul,neg_one_mul,add_zero,zero_add,←sub_eq_add_neg,←add_assoc (G:=ℝ) _ _ (cc _ _ _),inv_eq_one_div]
  rfl
def mo (x y : ℝ) : WT := fun j k => x^j*y^k
lemma finl (J A B P Q G u v t g) : IsLinearMap ℝ (fin' J A B P Q G u v t g) := by
  constructor <;> intro a b <;> simp only [fin',Pi.add_apply,Pi.smul_apply,smul_eq_mul,Numerics.fin] <;> ring
lemma finm (J A B Q G u v t g x y) : fin' J A B (sqm A) Q G u v t g (mo x y) = prim J G u v t g (tm EM (sh A x)) (tm EM (sh B y)) (um (sqm A) A x) (um Q B y)-dl := by
  simp only [fin',Numerics.fin,mo,prim,t4,dot,bl,mv,Matrix.cons_val,tm,sh,um,ax,sqm]; ring
lemma smalle (A B Q x w) : small' A B Q x w = let C := sh (ad A B) x; let J := adj C; let z := 2.5*(1/dt C); let t := z*(J.a+J.b+J.c)
    S1 C*(w 0 0*(V1 C+5*(B.a+B.b+B.c)-EU+t/2-2*z*dot Q J)+w 0 1*(15-4*z*dot B J)-2*w 0 2*t) := by
  extract_lets C J z t
  --> C J : Sy;  z t : ℝ  ⊢ small' A B Q x w = …
  have h j : sj C j = ![J.a+J.b+2*J.d,J.a+J.b-2*J.d,J.a+J.c+2*J.e,J.a+J.c-2*J.e,J.b+J.c+2*J.f,J.b+J.c-2*J.f] j := by
    fin_cases j <;> simp [sj,bl,mv,ws,J] <;> ring
  simp only [t,z,V1,S1,h,Fin.sum_univ_six,Matrix.cons_val,inv_eq_one_div]; rfl
lemma conv (n l) (L : Sy → ℝ → WT → ℝ) (K : Sy → Sy → ℝ) (h : ∀ B x, IsLinearMap ℝ (L B x)) (k : ∀ B x y, K (sh (An n) x) (sh B y) = ZZ*L B (x+y) (mo x y)) :
    KS K n l = ZZ*∑ s ∈ range 15, OS (fun B => L B ((s:ℝ)/32) (wt n l s)) (An l) := by
  simp only [KS,OS]; symm; rw [sum_comm,mul_sum]; refine sum_congr rfl fun p _ => ?_
  --> p : ℕ;  x✝ : p ∈ range 24
  --> ⊢ ZZ * ∑ x ∈ range 15, L (pm p (An l)) (↑x / 32) (wt n l x) = ∑ a ∈ range 8, ∑ b ∈ range 8, co n a * co l b * K (sh (An n) (↑a / 32)) (sh (pm p (An l)) (↑b / 32))
  generalize pm p (An l) = B
  --> B : Sy
  --> ⊢ ZZ * ∑ x ∈ range 15, L B (↑x / 32) (wt n l x) = ∑ a ∈ range 8, ∑ b ∈ range 8, co n a * co l b * K (sh (An n) (↑a / 32)) (sh B (↑b / 32))
  have w s : wt n l s = ∑ a ∈ range 8, ∑ b ∈ range 8, (if a+b=s then co n a*co l b else 0) • mo ((a:ℝ)/32) ((b:ℝ)/32) := by
    ext j k; simp only [wt,Finset.sum_apply,Pi.smul_apply,smul_eq_mul,cx,mo]
    --> j k : ℕ
    --> ⊢ (∑ a ∈ range 8, ∑ b ∈ range 8, if a + b = s then co n a * (↑a / 32) ^ j * (co l b * (↑b / 32) ^ k) else 0) = ∑ c ∈ range 8, ∑ c_1 ∈ range 8, (if c + c_1 = s then co n c * co l c_1 else 0) * ((↑c / 32) ^ j * (↑c_1 / 32) ^ k)
    refine sum_congr rfl fun _ _ => sum_congr rfl fun _ _ => ?_
    --> x✝² : x✝³ ∈ range 8;  x✝ : x✝¹ ∈ range 8
    --> ⊢ (if x✝³ + x✝¹ = s then co n x✝³ * (↑x✝³ / 32) ^ j * (co l x✝¹ * (↑x✝¹ / 32) ^ k) else 0) = (if x✝³ + x✝¹ = s then co n x✝³ * co l x✝¹ else 0) * ((↑x✝³ / 32) ^ j * (↑x✝¹ / 32) ^ k)
    split_ifs <;> ring
  have s x (s : Finset ℕ) (f : ℕ → WT) : L B x (∑ i ∈ s, f i) = ∑ i ∈ s, L B x (f i) := map_sum ((h B x).mk' _) f s
  simp only [w,s,(h _ _).map_smul]
  --> ⊢ ZZ * ∑ x ∈ range 15, ∑ x_1 ∈ range 8, ∑ x_2 ∈ range 8, (if x_1 + x_2 = x then co n x_1 * co l x_2 else 0) • L B (↑x / 32) (mo (↑x_1 / 32) (↑x_2 / 32)) = …
  rw [sum_comm,mul_sum]; refine sum_congr rfl fun a ha => ?_
  --> a : ℕ;  ha : a ∈ range 8
  --> ⊢ ZZ * ∑ x ∈ range 15, ∑ x_1 ∈ range 8, (if a + x_1 = x then co n a * co l x_1 else 0) • L B (↑x / 32) (mo (↑a / 32) (↑x_1 / 32)) = …
  rw [sum_comm,mul_sum]; refine sum_congr rfl fun b hb => ?_
  --> b : ℕ;  hb : b ∈ range 8
  --> ⊢ ZZ * ∑ x ∈ range 15, (if a + b = x then co n a * co l b else 0) • L B (↑x / 32) (mo (↑a / 32) (↑b / 32)) = …
  have : a+b ∈ range 15 := by rw [mem_range] at *; /-> x✝ : p < 24;  ha : a < 8;  hb : b < 8  ⊢ a + b < 15 -/ omega
  simp only [smul_eq_mul,ite_mul,zero_mul,sum_ite_eq,this,if_true,k,Nat.cast_add,add_div]; /-> ⊢ ZZ * (co n a * co l b * L B (↑a / 32 + ↑b / 32) (mo (↑a / 32) (↑b / 32))) = co n a * co l b * (ZZ * L B (↑a / 32 + ↑b / 32) (mo (↑a / 32) (↑b / 32))) -/ ring
lemma ads (A B x y) : ad (sh A x) (sh B y) = sh (ad A B) (x+y) := by ext <;> simp only [ad,sh] <;> ring
lemma gpe (n p) : pm p (An n) = ⟨gp n p 0,gp n p 1,gp n p 2,gp n p 3,gp n p 4,gp n p 5⟩ := by simp [pm,An,gp]
lemma gqe (n p) : sqm (pm p (An n)) = ⟨gq n p 0,gq n p 1,gq n p 2,gq n p 3,gq n p 4,gq n p 5⟩ := by simp [gpe,sqm,gq]
lemma smalli (F : Facts) {n l} (a : n<NG) (b : l<NG) : HI (fun x => Ph ph n x*Ph (rs EU) l x) (24*(ZZ*∑ s ∈ range 15, smalls n l s)) := by
  refine (Phi F phc (rsc EU) (kpr EU) a b).to (fun _ => rfl) ?_
  --> ⊢ 24 * (ZZ * ∑ s ∈ range 15, smalls n l s) = 24 * KS (fun {A B} => SS (ad A B) * (tm EU B + V1 (ad A B) + 5 / 2 * dot (adj (ad A B)) (UA B) / dt (ad A B))) n l
  rw [conv n l (fun B => small' (pm 0 (An n)) B (sqm B))]
  --> ⊢ … = 24 * (ZZ * ∑ s ∈ range 15, OS (fun B => small' (pm 0 (An n)) B (sqm B) (↑s / 32) (wt n l s)) (An l))
  · simp only [OS,gqe]; /-> ⊢ … = 24 * (ZZ * ∑ s ∈ range 15, ∑ x ∈ range 24, small' (pm 0 (An n)) (pm x (An l)) { a := gq l x 0, b := gq l x 1, c := gq l x 2, d := gq l x 3, e := gq l x 4, f := gq l x 5 } (↑s / 32) (wt n l s)) -/ simp only [gpe,small',smalls]
  --> ⊢ ∀ (B : Sy) (x : ℝ), IsLinearMap ℝ (small' (pm 0 (An n)) B (sqm B) x)
  · intro B x; /-> B : Sy;  x : ℝ -/ constructor <;> intro a b <;> simp only [smalle,Pi.add_apply,Pi.smul_apply,smul_eq_mul] <;> ring
  --> ⊢ ∀ (B : Sy) (x y : ℝ), SS (ad (sh (An n) x) (sh B y)) * (tm EU (sh B y) + V1 (ad (sh (An n) x) (sh B y)) + 5 / 2 * dot (adj (ad (sh (An n) x) (sh B y))) (UA (sh B y)) / dt (ad (sh (An n) x) (sh B y))) = ZZ * small' (pm 0 (An n)) B (sqm B) (x + y) (mo x y)
  intro B x y
  --> B : Sy;  x y : ℝ
  rw [show pm 0 (An n)=An n from rfl]; simp only [smalle,ads,SSe,UAs]; generalize sh (ad _ _) _ = C
  --> C : Sy
  --> ⊢ ZZ * S1 C * (tm EU (sh B y) + V1 C + 5 / 2 * dot (adj C) (um (sqm B) B y) / dt C) = ZZ * (S1 C * (mo x y 0 0 * (V1 C + 5 * (B.a + B.b + B.c) - EU + 2.5 * (1 / dt C) * ((adj C).a + (adj C).b + (adj C).c) / 2 - 2 * (2.5 * (1 / dt C)) * dot (sqm B) (adj C)) + mo x y 0 1 * (15 - 4 * (2.5 * (1 / dt C)) * dot B (adj C)) - 2 * mo x y 0 2 * (2.5 * (1 / dt C) * ((adj C).a + (adj C).b + (adj C).c))))
  simp only [mo,dot,um,ax,tm,sh]; ring
lemma bigi (F : Facts) {n l} (a : n<NG) (b : l<NG) : HI (fun x => Ph (rs EM) n x*Ph (rs EM) l x+ -dl*(Ph ph n x*Ph ph l x)) (24*(ZZ*∑ s ∈ range 15, bigs n l s)) := by
  refine ((Phi F (rsc EM) (rsc EM) (krr EM) a b).add ((Phi F phc phc kpp a b).c _)).to (fun _ => rfl) ?_
  --> ⊢ 24 * (ZZ * ∑ s ∈ range 15, bigs n l s) = 24 * KS (fun {A B} => SS (ad A B) * pr (ad A B) (tm EM A) (tm EM B) (UA A) (UA B)) n l + -dl * (24 * KS (fun {A B} => SS (ad A B)) n l)
  have h K L : 24*KS K n l+ -dl*(24*KS L n l) = 24*KS (fun A B => K A B-dl*L A B) n l := by
    simp only [KS,OS,mul_sum,←sum_add_distrib]
    iterate 3 refine sum_congr rfl fun _ _ => ?_
    --> x✝⁴ : x✝⁵ ∈ range 24;  x✝² : x✝³ ∈ range 8;  x✝ : x✝¹ ∈ range 8
    --> ⊢ 24 * (co n x✝³ * co l x✝¹ * K (sh (An n) (↑x✝³ / 32)) (sh (pm x✝⁵ (An l)) (↑x✝¹ / 32))) + -dl * (24 * (co n x✝³ * co l x✝¹ * L (sh (An n) (↑x✝³ / 32)) (sh (pm x✝⁵ (An l)) (↑x✝¹ / 32)))) = 24 * (co n x✝³ * co l x✝¹ * (K (sh (An n) (↑x✝³ / 32)) (sh (pm x✝⁵ (An l)) (↑x✝¹ / 32)) - dl * L (sh (An n) (↑x✝³ / 32)) (sh (pm x✝⁵ (An l)) (↑x✝¹ / 32))))
    ring
  rw [h,conv n l (fun B => big' (pm 0 (An n)) B (sqm (pm 0 (An n))) (sqm B))]
  --> ⊢ … = 24 * (ZZ * ∑ s ∈ range 15, OS (fun B => big' (pm 0 (An n)) B (sqm (pm 0 (An n))) (sqm B) (↑s / 32) (wt n l s)) (An l))
  · simp only [OS,gqe]; /-> ⊢ … = 24 * (ZZ * ∑ s ∈ range 15, ∑ x ∈ range 24, big' (pm 0 (An n)) (pm x (An l)) { a := gq n 0 0, b := gq n 0 1, c := gq n 0 2, d := gq n 0 3, e := gq n 0 4, f := gq n 0 5 } { a := gq l x 0, b := gq l x 1, c := gq l x 2, d := gq l x 3, e := gq l x 4, f := gq l x 5 } (↑s / 32) (wt n l s)) -/ simp only [gpe,big',bigs]
  --> ⊢ ∀ (B : Sy) (x : ℝ), IsLinearMap ℝ (big' (pm 0 (An n)) B (sqm (pm 0 (An n))) (sqm B) x)
  · intro B x; constructor <;> intro a b <;> simp only [bige,(finl _ _ _ _ _ _ _ _ _ _).map_add,(finl _ _ _ _ _ _ _ _ _ _).map_smul,smul_eq_mul] <;> ring
  --> ⊢ ∀ (B : Sy) (x y : ℝ), SS (ad (sh (An n) x) (sh B y)) * pr (ad (sh (An n) x) (sh B y)) (tm EM (sh (An n) x)) (tm EM (sh B y)) (UA (sh (An n) x)) (UA (sh B y)) - dl * SS (ad (sh (An n) x) (sh B y)) = ZZ * big' (pm 0 (An n)) B (sqm (pm 0 (An n))) (sqm B) (x + y) (mo x y)
  intro B x y
  --> B : Sy;  x y : ℝ
  rw [show pm 0 (An n)=An n from rfl]; simp only [bige,finm,ads,SSe,UAs,pr]; ring
lemma half (N) (a : ℕ → ℕ → ℝ) (h : ∀ n<N, ∀ l<N, a n l=a l n) : ∑ n ∈ range N, ∑ l ∈ range N, a n l = ∑ n ∈ range N, (a n n+2*∑ l ∈ range n, a n l) := by
  induction N with
  | zero => simp
  | succ N k =>
    symm; rw [sum_range_succ,←k fun n _ l _ => h n (by omega) l (by omega)]
    simp only [sum_range_succ,sum_add_distrib]
    rw [sum_congr rfl (f:=fun n => a n N) fun n m => h n (by rw [mem_range] at m; omega) N (by simp)]; ring
def TT (P x) := ∑ n ∈ range NG, Ph P n x
lemma TTr (F : Facts) (e) : Res e (TT ph) (TT (rs e)) := Res.sum fun _ => Phr F e
lemma tot {f : ℕ → ℕ → X → ℝ} {a : ℕ → ℕ → ℝ} (h : ∀ {n l}, n<NG → l<NG → HI (f n l) (24*(ZZ*a n l))) (s : ∀ n<NG, ∀ l<NG, ∫ x, f n l x = ∫ x, f l n x)
    (z : ∑ n ∈ range NG, (a n n+2*∑ l ∈ range n, a n l)<0) : ∫ x, ∑ n ∈ range NG, ∑ l ∈ range NG, f n l x < 0 := by
  rw [(HI.sum fun n a => HI.sum fun l b => h (mem_range.1 a) (mem_range.1 b)).2]; simp only [←mul_sum]
  --> ⊢ 24 * (ZZ * ∑ i ∈ range NG, ∑ i_1 ∈ range NG, a i i_1) < 0
  rw [half]; /-> ⊢ 24 * (ZZ * ∑ n ∈ range NG, (a n n + 2 * ∑ l ∈ range n, a n l)) < 0 -/ nlinarith [ZZp]
  --> ⊢ ∀ n < NG, ∀ l < NG, a n l = a l n
  intro n p l q; /-> n : ℕ;  p : n < NG;  l : ℕ;  q : l < NG -/ simpa [(h p q).2,(h q p).2,ZZp.ne'] using s n p l q
lemma TTu (F : Facts) : BB EU (TT ph) (TT ph)<0 := by
  rw [←((TTr F EU).b _ (TTr F EU).g).2]; simp only [TT,sum_mul_sum]
  --> ⊢ ∫ (x : X), ∑ i ∈ range NG, ∑ j ∈ range NG, Ph ph i x * Ph (rs EU) j x < 0
  exact tot (smalli F) (fun n a l b => by rw [((Phr F EU b).b _ (Phr F EU a).g).2,((Phr F EU a).b _ (Phr F EU b).g).2,BBs]) F.2.2.2.2.2.2.1
lemma TTv (F : Facts) : ∫ x, (TT (rs EM) x^2+ -dl*TT ph x^2) < 0 := by
  simp only [pow_two,TT,sum_mul_sum]; simp only [mul_sum,←sum_add_distrib]
  --> ⊢ ∫ (x : X), ∑ x_1 ∈ range NG, ∑ x_2 ∈ range NG, (Ph (rs EM) x_1 x * Ph (rs EM) x_2 x + -dl * (Ph ph x_1 x * Ph ph x_2 x)) < 0
  exact tot (bigi F) (fun n a l b => ic fun x => by ring) F.2.2.2.2.2.2.2.1
lemma TTa : Anti (TT ph) := fun i x => by simp only [TT,phc.an _ i,mul_sum]
lemma TTs : Sec 7 (TT ph) := fun k x => by
  --> ⊢ TT ph ((rf k) x) = (-1) ^ (7 / 2 ^ ↑k) * TT ph x
  have h A : ph A (rf k x) = (-1)^(7/2^k.val)*ph A x := by
    rw [ph,ph,show qf A (rf k x)=qf A x by fin_cases k <;> simp [qf,qv,rf_a],←mul_assoc]; congr 1
    --> ⊢ dX ((rf k) x) = (-1) ^ (7 / 2 ^ ↑k) * dX x
    fin_cases k <;> simp [dX,rf_a] <;> ring
  simp only [TT,Ph,OS,blk,h,mul_sum,mul_left_comm]
lemma TTe (x) : TT (rs EL) x = TT (rs EM) x+(beta7-EL)/2*TT ph x := by
  simp only [TT,Ph,OS,blk,mul_sum,←sum_add_distrib]
  --> ⊢ ∑ n ∈ range NG, ∑ p ∈ range 24, ∑ m ∈ range 8, co n m * rs EL (sh (pm p (An n)) (↑m / 32)) x = ∑ x_1 ∈ range NG, ∑ x_2 ∈ range 24, ∑ x_3 ∈ range 8, (co x_1 x_3 * rs EM (sh (pm x_2 (An x_1)) (↑x_3 / 32)) x + (beta7 - EL) / 2 * (co x_1 x_3 * ph (sh (pm x_2 (An x_1)) (↑x_3 / 32)) x))
  iterate 3 refine sum_congr rfl fun _ _ => ?_
  --> x✝⁵ : ℕ;  x✝⁴ : x✝⁵ ∈ range NG;  x✝³ : ℕ;  x✝² : x✝³ ∈ range 24;  x✝¹ : ℕ;  x✝ : x✝¹ ∈ range 8
  --> ⊢ co x✝⁵ x✝¹ * rs EL (sh (pm x✝³ (An x✝⁵)) (↑x✝¹ / 32)) x = co x✝⁵ x✝¹ * rs EM (sh (pm x✝³ (An x✝⁵)) (↑x✝¹ / 32)) x + (beta7 - EL) / 2 * (co x✝⁵ x✝¹ * ph (sh (pm x✝³ (An x✝⁵)) (↑x✝¹ / 32)) x)
  simp only [rs,tm,EM]; ring
end Q
end
end
section
open MeasureTheory Real Filter Topology Finset Numerics
noncomputable section
namespace Q
set_option maxHeartbeats 1000000
section
variable {E : Type} [NormedAddCommGroup E] [NormedSpace ℝ E] [FiniteDimensional ℝ E] [MeasureSpace E] [BorelSpace E] [(volume : Measure E).IsAddHaarMeasure]
def CI (F : ℝ×E → ℝ) := ∃ a : ℝ → ℝ, Continuous a ∧ ∀ t, HI (fun x => F (t,x)) (a t)
lemma CI.add {F G : ℝ×E → ℝ} : CI F → CI G → CI fun z => F z+G z
 | ⟨_,c,h⟩,⟨_,d,k⟩ => ⟨_,c.add d,fun t => (h t).add (k t)⟩
lemma CI.mk {k h : E → ℝ} (r : Rap k) (i : Integrable h) (n : ℕ) : CI fun z => z.1^n*(k (z.1•z.2)*h z.2) := by
  obtain ⟨c,C,e,he,b⟩ := r
  --> c : Continuous[PseudoMetricSpace.toUniformSpace.toTopologicalSpace, _] k;  C e : ℝ;  he : 0 < e
  --> b : ∀ (x : E), |k x| ≤ C * rexp (-e * ‖x‖ ^ 2)
  have b x : ‖k x‖ ≤ |C| := (b x).trans ((mul_le_mul (le_abs_self C) (exp_le_one_iff.2 (by nlinarith [sq_nonneg ‖x‖])) (by positivity) (by positivity)).trans (by simp))
  have j (t : ℝ) : Integrable fun x => k (t•x)*h x := i.bdd_mul (c.comp (continuous_const_smul t)).aestronglyMeasurable (.of_forall fun x => b _)
  exact ⟨_,(continuous_pow n).mul (continuous_of_dominated (fun t => (j t).1) (fun t => .of_forall fun x => by rw [norm_mul]; gcongr; exact b _) (i.norm.const_mul |C|) (.of_forall fun x => by fun_prop)),fun t => (hi (j t)).c (t^n)⟩
def den {ι : Type} [Fintype ι] (v : ι → E) (U f : E → ℝ) (x : E) := ∑ i, D (v i) f x^2/2+U x*f x^2
lemma deni {ι : Type} [Fintype ι] (v : ι → E) {U f : E → ℝ} (w : Wt U) (g : Good f) : Integrable (den v U f) :=
  (integrable_finset_sum _ fun _ _ => (g.d _).sq.i.div_const 2).add (w _ g.r.sq)
lemma cut {ι : Type} [Fintype ι] (v : ι → E) {U f c : E → ℝ} (w : Wt U) (g : Good f) (k : Good c) (o : c 0=1) (h : ∫ x, den v U f x < 0) :
    ∃ t : ℝ, t≠0 ∧ ∫ x, den v U (fun x => c (t•x)*f x) x < 0 := by
  obtain ⟨a,p,q⟩ : CI fun z => den v U (fun x => c (z.1•x)*f x) z.2 := by
    refine cg ((sumI (P:=CI) (s:=univ) ⟨fun _ => 0,continuous_const,fun _ => by simp [HI]⟩ .add fun i _ => ((CI.mk k.r.sq ((g.d (v i)).sq.c (1/2)).i 0).add (.mk (k.r.mul (k.d (v i))) (g.r.mul (g.d (v i))).i 1)).add (.mk (k.d (v i)).sq (g.r.sq.c (1/2)).i 2)).add (.mk k.r.sq (w _ g.r.sq) 0)) fun ⟨t,x⟩ => ?_
    --> x✝ : ℝ × E;  t : ℝ;  x : E
    --> ⊢ den v U (fun x_1 => c ((t, x).1 • x_1) * f x_1) (t, x).2 = ∑ i, ((t, x).1 ^ 0 * (c ((t, x).1 • (t, x).2) ^ 2 * (1 / 2 * D (v i) f (t, x).2 ^ 2)) + (t, x).1 ^ 1 * (c ((t, x).1 • (t, x).2) * D (v i) c ((t, x).1 • (t, x).2) * (f (t, x).2 * D (v i) f (t, x).2)) + (t, x).1 ^ 2 * (D (v i) c ((t, x).1 • (t, x).2) ^ 2 * (1 / 2 * f (t, x).2 ^ 2))) + (t, x).1 ^ 0 * (c ((t, x).1 • (t, x).2) ^ 2 * (U (t, x).2 * f (t, x).2 ^ 2))
    have s : Sm fun x => c (t•x) := k.sm.cl (t•LinearMap.id)
    have d v : D v (fun x => c (t•x)) x = t*D v c (t•x) := (D_comp k.sm (t•LinearMap.id) v x).trans (by simp [D])
    simp only [den,D_mul s g.sm,d]; congr 1
    --> ⊢ ∑ x_1, (c (t • x) * D (v x_1) f x + f x * (t * D (v x_1) c (t • x))) ^ 2 / 2 = ∑ x_1, (t ^ 0 * (c (t • x) ^ 2 * (1 / 2 * D (v x_1) f x ^ 2)) + t ^ 1 * (c (t • x) * D (v x_1) c (t • x) * (f x * D (v x_1) f x)) + t ^ 2 * (D (v x_1) c (t • x) ^ 2 * (1 / 2 * f x ^ 2)))
    exacts [sum_congr rfl fun _ _ => by ring,by ring]
  have z : a 0<0 := by rw [←(q 0).2]; /-> ⊢ ∫ (x : E), (fun x => (fun z => den v U (fun x => c (z.1 • x) * f x) z.2) (0, x)) x < 0 -/ simpa [o] using h
  obtain ⟨t,l,n⟩ := ((p.continuousAt.eventually_lt_const z).exists_gt)
  --> t : ℝ;  l : 0 < t;  n : a t < 0
  exact ⟨t,l.ne',(q t).2.trans_lt n⟩
end
abbrev W := X×V
abbrev Y := Fin 4 → Space
instance : (volume : Measure W).IsAddHaarMeasure := Measure.prod.instIsAddHaarMeasure _ _
lemma Rap.pr {f : X → ℝ} {g : V → ℝ} : Rap f → Rap g → Rap fun z : W => f z.1*g z.2 := by
  rintro ⟨a,C,e,he,h⟩ ⟨b,C',e',he',h'⟩
  --> a : Continuous f;  C e : ℝ;  he : 0 < e;  h : ∀ (x : X), |f x| ≤ C * rexp (-e * ‖x‖ ^ 2)
  --> b : Continuous g;  C' e' : ℝ;  he' : 0 < e';  h' : ∀ (x : V), |g x| ≤ C' * rexp (-e' * ‖x‖ ^ 2)
  refine ⟨by fun_prop,|C*C'|,min e e',by positivity,fun x => ?_⟩
  --> x : W  ⊢ |(fun z => f z.1 * g z.2) x| ≤ |C * C'| * rexp (-min e e' * ‖x‖ ^ 2)
  rw [abs_mul]
  --> ⊢ |f x.1| * |g x.2| ≤ |C * C'| * rexp (-min e e' * ‖x‖ ^ 2)
  refine (mul_le_mul (h _) (h' _) (abs_nonneg _) ((abs_nonneg _).trans (h _))).trans ?_
  --> ⊢ C * rexp (-e * ‖x.1‖ ^ 2) * (C' * rexp (-e' * ‖x.2‖ ^ 2)) ≤ |C * C'| * rexp (-min e e' * ‖x‖ ^ 2)
  rw [mul_mul_mul_comm,←exp_add]
  --> ⊢ C * C' * rexp (-e * ‖x.1‖ ^ 2 + -e' * ‖x.2‖ ^ 2) ≤ |C * C'| * rexp (-min e e' * ‖x‖ ^ 2)
  refine mul_le_mul (le_abs_self _) (exp_le_exp.2 ?_) (by positivity) (by positivity)
  --> ⊢ -e * ‖x.1‖ ^ 2 + -e' * ‖x.2‖ ^ 2 ≤ -min e e' * ‖x‖ ^ 2
  rw [Prod.norm_def]
  --> ⊢ -e * ‖x.1‖ ^ 2 + -e' * ‖x.2‖ ^ 2 ≤ -min e e' * max ‖x.1‖ ‖x.2‖ ^ 2
  rcases max_choice ‖x.1‖ ‖x.2‖ with k|k <;> rw [k] <;> nlinarith [min_le_left e e',min_le_right e e',sq_nonneg ‖x.1‖,sq_nonneg ‖x.2‖]
lemma UW (e) : Wt fun z : W => UU e z.1 := by
  have m : Measurable fun z : W => UU e z.1 := (VCm.add ((prho.div 2).sub (.c e)).sm.continuous.measurable).comp measurable_fst
  refine Wt.mk m fun a p => ((UUw e _ (Rap.ga (half_pos p))).mul_prod (Rap.ga (E:=V) (half_pos p)).i).mono (m.mul (by fun_prop)).aestronglyMeasurable (.of_forall fun z => ?_)
  --> a : ℝ;  p : 0 < a;  z : X × V
  --> ⊢ ‖UU e z.1 * rexp (-a * ‖z‖ ^ 2)‖ ≤ ‖UU e z.1 * rexp (-(a / 2) * ‖z.1‖ ^ 2) * rexp (-(a / 2) * ‖z.2‖ ^ 2)‖
  simp only [norm_mul,norm_eq_abs,abs_exp,mul_assoc,←exp_add]
  --> ⊢ |UU e z.1| * rexp (-a * ‖z‖ ^ 2) ≤ |UU e z.1| * rexp (-(a / 2) * ‖z.1‖ ^ 2 + -(a / 2) * ‖z.2‖ ^ 2)
  have : a*‖z.1‖^2 ≤ a*‖z‖^2 := by gcongr; /-> ⊢ ‖z.1‖ ≤ ‖z‖ -/ exact norm_fst_le z
  have : a*‖z.2‖^2 ≤ a*‖z‖^2 := by gcongr; /-> ⊢ ‖z.2‖ ≤ ‖z‖ -/ exact norm_snd_le z
  exact mul_le_mul_of_nonneg_left (exp_le_exp.2 (by linarith)) (abs_nonneg _)
def vx (i : Fin 3×Fin 3) : W := (ee i.1 i.2,0)
def vy (k : Fin 3) : W := (0,Pi.single k 1)
def UT (e) (z : W) := UU e z.1+(n2 z.2-3)/2
lemma UTw (e) : Wt (UT e) := (UW e).add (Pol.wt (by unfold n2; /-> ⊢ Pol fun x => (x.2 0 ^ 2 + x.2 1 ^ 2 + x.2 2 ^ 2 - 3) / 2 -/ pol))
def QW (e) (F : W → ℝ) := ∫ z, den (Sum.elim vx vy) (UT e) F z
variable {F : W → ℝ}
lemma fib (g : Good F) (y : V) : Good (fun x => F (x,y)) ∧ ∀ v x, D v (fun x => F (x,y)) x = D (v,0) F (x,y) := by
  have s : Sm fun x => F (x,y) := ContDiff.comp g.sm (by fun_prop)
  have d v x : D v (fun x => F (x,y)) x = D (v,0) F (x,y) := s.eq (by simpa using g.sm.line (v,0) (x,y) 0)
  have r {F : W → ℝ} (r : Rap F) : Rap fun x => F (x,y) := r.comp' (by fun_prop) 1 one_pos (by simp)
  exact ⟨⟨s,r g.r,fun v => cg (r (g.d _)) (d v)⟩,d⟩
lemma QWe (e) (g : Good F) : QW e F = (∫ y, BB e (fun x => F (x,y)) (fun x => F (x,y)))+∑ k, 1/2*∫ z, (D (vy k) F z+z.2 k*F z)^2 := by
  have i := deni vx (UW e) g
  --> i : Integrable (den vx (fun z => UU e z.1) F) volume
  refine (((hi i).add (HI.sum (s:=univ) fun k _ => (((g.d (vy k)).add (g.r.pol (p:=fun z => z.2 k) (by pol))).sq.h.c (1/2)).add ((vir g (fun z => z.2 k) ⟨fun _ _ => rfl,fun _ _ => rfl⟩ (vy k) (by simp [vy])).c (-1/2)))).to (fun z => ?_) ?_).2
  --> z : W
  --> ⊢ den (Sum.elim vx vy) (UT e) F z = den vx (fun z => UU e z.1) F z + ∑ i, (1 / 2 * (D (vy i) F z + z.2 i * F z) ^ 2 + -1 / 2 * (2 * z.2 i * F z * D (vy i) F z + F z ^ 2))
  · simp only [den,Fintype.sum_sum_type,Sum.elim_inl,Sum.elim_inr,Fin.sum_univ_three,UT,n2]; ring
  --> ⊢ … = (∫ (x : W), den vx (fun z => UU e z.1) F x) + ∑ i, ((1 / 2 * ∫ (x : W), (D (vy i) F x + x.2 i * F x) ^ 2) + -1 / 2 * 0)
  simp only [mul_zero,add_zero]; congr 1
  --> ⊢ (∫ (y : V), BB e (fun x => F (x, y)) fun x => F (x, y)) = ∫ (x : W), den vx (fun z => UU e z.1) F x
  refine Eq.trans (ic fun y => ic fun x => ?_) (integral_prod_symm _ i).symm
  --> y : V;  x : X  ⊢ bd e (fun x => F (x, y)) (fun x => F (x, y)) x = den vx (fun z => UU e z.1) F (x, y)
  simp only [bd,den,(fib g y).2,Fintype.sum_prod_type,vx,sum_div,pow_two]
def AW (F : W → ℝ) := ∀ y, Anti fun x => F (x,y)
set_option maxHeartbeats 200000 in
lemma upW {e f} (g : Good f) (an : Anti f) (h : BB e f f<0) : ∃ F, Sm F ∧ HasCompactSupport F ∧ AW F ∧ QW e F<0 := by
  have p : Pol fun y : V => -n2 y/2 := by unfold n2; /-> ⊢ Pol fun y => -(y 0 ^ 2 + y 1 ^ 2 + y 2 ^ 2) / 2 -/ pol
  have k := Good.ex p (.ex (e:=1/2) (by simp) p.sm.continuous fun y => by linarith [n2n y])
  --> k : Good fun x => rexp (-n2 x / 2)
  let F (z : W) := f z.1*exp (-n2 z.2/2)
  have a : Sm fun z : W => f z.1 := g.sm.cl (.fst ℝ X V)
  have b : Sm fun z : W => exp (-n2 z.2/2) := k.sm.cl (.snd ℝ X V)
  have d v z : D v F z = f z.1*D v.2 (fun y => exp (-n2 y/2)) z.2+D v.1 f z.1*exp (-n2 z.2/2) := by
    have u : D v (fun z : W => exp (-n2 z.2/2)) z = D v.2 (fun y => exp (-n2 y/2)) z.2 := D_comp k.sm (.snd ℝ X V) v z
    have w : D v (fun z : W => f z.1) z = D v.1 f z.1 := D_comp g.sm (.fst ℝ X V) v z
    simp only [F,D_mul a b,u,w]; /-> ⊢ … + rexp (-n2 z.2 / 2) * D v.1 f z.1 = f z.1 * D v.2 (fun y => rexp (-n2 y / 2)) z.2 + D v.1 f z.1 * rexp (-n2 z.2 / 2) -/ ring
  have G : Good F := ⟨a.mul b,g.r.pr k.r,fun v => cg ((g.r.pr (k.d _)).add ((g.d _).pr k.r)) (d v)⟩
  have z j z : D (vy j) F z+z.2 j*F z=0 := by
    have : D (Pi.single j 1) (fun y : V => -n2 y/2) z.2 = -z.2 j := p.sm.eq (cub (-n2 z.2/2) (-1/2) 0 fun t => by fin_cases j <;> simp [n2] <;> ring)
    rw [d,D_exp p.sm]; simp only [vy,this]; simp [D,F]; /-> ⊢ -(f z.1 * (rexp (-n2 z.2 / 2) * z.2 j)) + z.2 j * (f z.1 * rexp (-n2 z.2 / 2)) = 0 -/ ring
  have q : QW e F<0 := by
    rw [QWe e G]; simp only [z]
    --> ⊢ (∫ (y : V), BB e (fun x => F (x, y)) fun x => F (x, y)) + ∑ x, 1 / 2 * ∫ (z : W), 0 ^ 2 < 0
    rw [ic (g:=fun y => exp (-n2 y/2)^2*BB e f f),integral_mul_const]
    --> ⊢ (∫ (a : V), rexp (-n2 a / 2) ^ 2 ∂volume) * BB e f f + ∑ x, 1 / 2 * ∫ (z : W), 0 ^ 2 < 0
    · simpa using mul_neg_of_pos_of_neg (integral_pos_of_integrable_nonneg_nonzero (x:=0) k.r.sq.1 k.r.sq.i (fun _ => sq_nonneg _) (by positivity)) h
    --> ⊢ ∀ (x : V), (BB e (fun x_1 => F (x_1, x)) fun x_1 => F (x_1, x)) = rexp (-n2 x / 2) ^ 2 * BB e f f
    refine fun y => ((BBh e g g).c _).eq fun x => ?_
    --> y : V;  x : X  ⊢ bd e (fun x => F (x, y)) (fun x => F (x, y)) x = rexp (-n2 y / 2) ^ 2 * bd e f f x
    simp only [F,mul_comm (f _) (exp _),bd,D_cm g.sm,Fin.sum_univ_three]; ring
  let c (z : W) := smoothTransition (1-rho z.1-n2 z.2)
  have s : Sm c := smoothTransition.contDiff.comp (Pol.sm (by unfold rho n2; /-> ⊢ Pol fun z => 1 - (z.1 0 0 ^ 2 + z.1 0 1 ^ 2 + z.1 0 2 ^ 2 + (z.1 1 0 ^ 2 + z.1 1 1 ^ 2 + z.1 1 2 ^ 2) + (z.1 2 0 ^ 2 + z.1 2 1 ^ 2 + z.1 2 2 ^ 2)) - (z.2 0 ^ 2 + z.2 1 ^ 2 + z.2 2 ^ 2) -/ pol))
  have cs : HasCompactSupport c := .intro (isCompact_closedBall 0 1) fun z h => smoothTransition.zero_of_nonpos (by
    --> z : W;  h : z ∉ Metric.closedBall 0 1  ⊢ 1 - rho z.1 - n2 z.2 ≤ 0
    rw [mem_closedBall_zero_iff,not_le,Prod.norm_def,lt_max_iff] at h
    --> h : 1 < ‖z.1‖ ∨ 1 < ‖z.2‖
    rcases h with h|h <;> nlinarith [rhon z.1,n2n z.2,sq_nonneg ‖z.1‖,sq_nonneg ‖z.2‖])
  obtain ⟨t,n,l⟩ := cut (Sum.elim vx vy) (UTw e) G (.cs s cs) (by simp [c,rho,n2]) q
  --> t : ℝ;  n : t ≠ 0;  l : ∫ (x : W), den (Sum.elim vx vy) (UT e) (fun x => c (t • x) * F x) x < 0
  refine ⟨fun z => c (t•z)*F z,ContDiff.mul (ContDiff.comp s (contDiff_const_smul t)) G.sm,(cs.comp_smul n).mul_right (f':=F),fun y i x => ?_,l⟩
  --> y : V;  i : Fin 3;  x : X
  --> ⊢ (fun x => (fun z => c (t • z) * F z) (x, y)) ((gx i) x) = sg i * (fun x => (fun z => c (t • z) * F z) (x, y)) x
  have : rho (t•gx i x) = rho (t•x) := by fin_cases i <;> simp [rho,n2,gx] <;> ring
  simp only [c,F,Prod.smul_mk,this,an i]; /-> ⊢ (1 - rho (t • x) - n2 (t • y)).smoothTransition * (sg i * f x * rexp (-n2 y / 2)) = sg i * ((1 - rho (t • x) - n2 (t • y)).smoothTransition * (f x * rexp (-n2 y / 2))) -/ ring
lemma lamp : 0<lam := by unfold lam; /-> ⊢ 0 < (√37e-4)⁻¹ -/ positivity
lemma lamq : lam^2 = 10000/37 := by rw [lam,inv_pow,sq_sqrt] <;> norm_num
def Jc (z : W) : Y := fun i => WithLp.toLp 2 fun k => lam/2*(z.2 k+![1,1,-1,-1] i*z.1 0 k+![1,-1,1,-1] i*z.1 1 k+![1,-1,-1,1] i*z.1 2 k)
def JE : W ≃L[ℝ] Y := LinearEquiv.toContinuousLinearEquiv {
  toFun := Jc
  map_add' _ _ := by ext; simp [Jc]; /-> x✝ : Fin 4;  i✝ : Fin 3  ⊢ (long) -/ ring
  map_smul' _ _ := by ext; simp [Jc]; /-> x✝ : Fin 4;  i✝ : Fin 3  ⊢ lam / 2 * (x✝² * x✝¹.2 i✝ + ![1, 1, -1, -1] x✝ * (x✝² * x✝¹.1 0 i✝) + ![1, -1, 1, -1] x✝ * (x✝² * x✝¹.1 1 i✝) + ![1, -1, -1, 1] x✝ * (x✝² * x✝¹.1 2 i✝)) = x✝² * (lam / 2 * (x✝¹.2 i✝ + ![1, 1, -1, -1] x✝ * x✝¹.1 0 i✝ + ![1, -1, 1, -1] x✝ * x✝¹.1 1 i✝ + ![1, -1, -1, 1] x✝ * x✝¹.1 2 i✝)) -/ ring
  invFun y := (fun i k => ![y 0 k+y 1 k-y 2 k-y 3 k,y 0 k-y 1 k+y 2 k-y 3 k,y 0 k-y 1 k-y 2 k+y 3 k] i/(2*lam),fun k => (y 0 k+y 1 k+y 2 k+y 3 k)/(2*lam))
  left_inv z := by
    --> ⊢ (fun y => (fun i k => ![(y 0).ofLp k + (y 1).ofLp k - (y 2).ofLp k - (y 3).ofLp k, (y 0).ofLp k - (y 1).ofLp k + (y 2).ofLp k - (y 3).ofLp k, (y 0).ofLp k - (y 1).ofLp k - (y 2).ofLp k + (y 3).ofLp k] i / (2 * lam), fun k => ((y 0).ofLp k + (y 1).ofLp k + (y 2).ofLp k + (y 3).ofLp k) / (2 * lam))) (Jc z) = z
    have := lamp
    --> this : 0 < lam
    ext i k
    --> i k : Fin 3  ⊢ (… (Jc z)).1 i k = z.1 i k
    · fin_cases i <;> simp [Jc] <;> field_simp <;> ring
    --> i : Fin 3  ⊢ (… (Jc z)).2 i = z.2 i
    · simp [Jc]; field_simp; /-> ⊢ z.2 i + z.1 0 i + z.1 1 i + z.1 2 i + (z.2 i + z.1 0 i + -z.1 1 i + -z.1 2 i) + (z.2 i + -z.1 0 i + z.1 1 i + -z.1 2 i) + (z.2 i + -z.1 0 i + -z.1 1 i + z.1 2 i) = 2 ^ 2 * z.2 i -/ ring
  right_inv y := by have := lamp; ext i k; fin_cases i <;> simp [Jc] <;> field_simp <;> ring }
lemma JEa (z) : JE z = Jc z := rfl
lemma JEi : ∃ c : ℝ, 0<c ∧ ∀ f : Y → ℝ, ∫ y, f y = c*∫ z, f (JE z) := by
  have : (volume : Measure Y).IsAddHaarMeasure := Measure.pi.isAddHaarMeasure (fun _ : Fin 4 => (volume : Measure Space))
  have := JE.isAddHaarMeasure_map volume
  --> this : (Measure.map (⇑JE) volume).IsAddHaarMeasure
  refine ⟨Measure.addHaarScalarFactor (volume : Measure Y) (.map JE volume),Measure.addHaarScalarFactor_pos_of_isAddHaarMeasure _ _,fun f => ?_⟩
  --> f : Y → ℝ
  --> ⊢ ∫ (y : Y), f y = ↑(volume.addHaarScalarFactor (Measure.map (⇑JE) volume)) * ∫ (z : W), f (JE z)
  have m : MeasurableEmbedding JE := JE.toHomeomorph.measurableEmbedding
  rw [←m.integral_map]
  --> ⊢ ∫ (y : Y), f y = … * ∫ (y : Y), f y ∂Measure.map (⇑JE) volume
  conv_lhs => rw [Measure.isAddLeftInvariant_eq_smul (volume : Measure Y) (.map JE volume)]
  --> ⊢ ∫ (y : Y), f y ∂volume.addHaarScalarFactor (Measure.map (⇑JE) volume) • Measure.map (⇑JE) volume = …
  rw [integral_smul_nnreal_measure]; /-> ⊢ … • ∫ (x : Y), f x ∂Measure.map (⇑JE) volume = … -/ rfl
def SY := (molecule 4 4 []).perturb (trap ![0.0037,0.0037,0.0037])
lemma pau (p : Y → ℝ) : Pauli 4 p ↔ AW fun z => p (JE z) := by
  have a x y : JE (gx 0 x,y) = JE (x,y) ∘ Equiv.swap 1 2 := by ext i k; /-> i : Fin 4;  k : Fin 3  ⊢ (JE ((gx 0) x, y) i).ofLp k = ((JE (x, y) ∘ ⇑(Equiv.swap 1 2)) i).ofLp k -/ fin_cases i <;> simp [JEa,Jc,gx,Equiv.swap_apply_def,-mul_eq_mul_left_iff] <;> ring
  have b x y : JE (gx 1 x,y) = JE (x,y) ∘ Equiv.swap 2 3 := by ext i k; /-> i : Fin 4;  k : Fin 3  ⊢ (JE ((gx 1) x, y) i).ofLp k = ((JE (x, y) ∘ ⇑(Equiv.swap 2 3)) i).ofLp k -/ fin_cases i <;> simp [JEa,Jc,gx,Equiv.swap_apply_def,-mul_eq_mul_left_iff] <;> ring
  have c x y : JE (gx 2 x,y) = (JE (x,y) ∘ Equiv.swap 0 3) ∘ Equiv.swap 1 2 := by ext i k; /-> i : Fin 4;  k : Fin 3  ⊢ (JE ((gx 2) x, y) i).ofLp k = (((JE (x, y) ∘ ⇑(Equiv.swap 0 3)) ∘ ⇑(Equiv.swap 1 2)) i).ofLp k -/ fin_cases i <;> simp [JEa,Jc,gx,Equiv.swap_apply_def,-mul_eq_mul_left_iff] <;> ring
  let S (i j : Fin 4) := ∀ x, p (x ∘ Equiv.swap i j) = -p x
  constructor
  --> ⊢ Pauli 4 p → AW fun z => p (JE z)
  · intro h y i x
    --> h : Pauli 4 p;  y : V;  i : Fin 3;  x : X
    --> ⊢ (fun x => (fun z => p (JE z)) (x, y)) ((gx i) x) = sg i * (fun x => (fun z => p (JE z)) (x, y)) x
    have k i j (n : i≠j) := h i j n (by simp)
    --> k : ∀ (i j : Fin 4), i ≠ j → ∀ (x : Fin 4 → Space), p (x ∘ ⇑(Equiv.swap i j)) = -p x
    fin_cases i <;> simp [a,b,c,sg,k]
  --> ⊢ (AW fun z => p (JE z)) → Pauli 4 p
  intro h
  --> h : AW fun z => p (JE z)
  have s12 : S 1 2 := JE.surjective.forall.2 fun ⟨x,y⟩ => by simpa [a,sg] using h y 0 x
  have s23 : S 2 3 := JE.surjective.forall.2 fun ⟨x,y⟩ => by simpa [b,sg] using h y 1 x
  have s03 : S 0 3 := JE.surjective.forall.2 fun ⟨x,y⟩ => by have := h y 2 x; simp [c,sg,s12 _] at this; /-> x✝ : W;  x : X;  y : V;  this : -p (JE (x, y) ∘ ⇑(Equiv.swap 0 3)) = p (JE (x, y))  ⊢ p (JE (x, y) ∘ ⇑(Equiv.swap 0 3)) = -p (JE (x, y)) -/ linarith
  have sy {i j} (h : S i j) : S j i := fun x => by rw [Equiv.swap_comm]; /-> i j : Fin 4;  h : S i j;  x : Fin 4 → Space  ⊢ p (x ∘ ⇑(Equiv.swap i j)) = -p x -/ exact h x
  have tr {i j k} (h : S i j) (l : S j k) (n : ⇑(Equiv.swap i k) = Equiv.swap i j ∘ Equiv.swap j k ∘ Equiv.swap i j) : S i k := fun x => by
    --> i j k : Fin 4;  h : S i j;  l : S j k
    --> n : ⇑(Equiv.swap i k) = ⇑(Equiv.swap i j) ∘ ⇑(Equiv.swap j k) ∘ ⇑(Equiv.swap i j);  x : Fin 4 → Space
    --> ⊢ p (x ∘ ⇑(Equiv.swap i k)) = -p x
    rw [n,←Function.comp_assoc,←Function.comp_assoc,h,l,h,neg_neg]
  have s13 := tr s12 s23 (by decide)
  --> s13 : S 1 3
  have s02 := tr s03 (sy s23) (by decide)
  --> s02 : S 0 2
  have s01 := tr s03 (sy s13) (by decide)
  --> s01 : S 0 1
  intro i j n _
  --> i j : Fin 4;  n : i ≠ j;  a✝ : ↑i < 4 ↔ ↑j < 4
  --> ⊢ ∀ (x : Fin 4 → Space), p (x ∘ ⇑(Equiv.swap i j)) = -p x
  suffices S i j from this
  clear_value S
  fin_cases i <;> fin_cases j <;> first | exact absurd rfl n | assumption | (apply sy; assumption)
lemma pot (z : W) : SY.potential (JE z) = 37/10000*UT (-3/2) z := by
  have n i j l (h : ∑ k, (Jc z i k-Jc z j k)^2 = lam^2*r2 l z.1) : 1/‖Jc z i-Jc z j‖ = 37/10000*(lam*ir l z.1) := by
    rw [EuclideanSpace.norm_eq]; simp only [PiLp.sub_apply,norm_eq_abs,sq_abs,h]
    --> ⊢ 1 / √(lam ^ 2 * r2 l z.1) = 37 / 10000 * (lam * ir l z.1)
    rw [sqrt_mul (sq_nonneg _),sqrt_sq lamp.le,one_div,mul_inv,←mul_assoc,ir]; congr 1
    --> ⊢ lam⁻¹ = 37 / 10000 * lam
    exact inv_eq_of_mul_eq_one_right (by linarith [lamq])
  have t : trap ![0.0037,0.0037,0.0037] (Jc z) = lam^2*(37/10000)^2*(rho z.1+n2 z.2)/2 := by
    simp [trap,Fin.sum_univ_three,Fin.sum_univ_four,Jc,rho,n2]; ring
  simp only [SY,Particles.perturb,molecule,coulomb,nuclearRepulsion,JEa,t,lamq,←filter_gt_eq_Iio,sum_filter,Fin.sum_univ_four,Fin.reduceLT,if_true,if_false]
  rw [n 1 0 4,n 2 0 2,n 3 0 0,n 2 1 1,n 3 1 3,n 3 2 5]
  · simp [UT,UU,VC,Fin.sum_univ_six]; /-> ⊢ 37 / 10000 * (lam * ir 4 z.1) + (37 / 10000 * (lam * ir 2 z.1) + 37 / 10000 * (lam * ir 1 z.1)) + (37 / 10000 * (lam * ir 0 z.1) + 37 / 10000 * (lam * ir 3 z.1) + 37 / 10000 * (lam * ir 5 z.1)) + 10000 / 37 * (37 / 10000) ^ 2 * (rho z.1 + n2 z.2) / 2 = 37 / 10000 * (lam * (ir 0 z.1 + ir 1 z.1 + ir 2 z.1 + ir 3 z.1 + ir 4 z.1 + ir 5 z.1) + (rho z.1 / 2 - -3 / 2) + (n2 z.2 - 3) / 2) -/ ring
  --> ⊢ ∑ k, ((Jc z 3).ofLp k - (Jc z 2).ofLp k) ^ 2 = lam ^ 2 * r2 5 z.1
  all_goals simp [Fin.sum_univ_three,Jc,r2,n2,ws]; ring
lemma kin (L : Y →L[ℝ] ℝ) : ∑ i, ∑ k, L (Pi.single i (EuclideanSpace.single k 1))^2/(2*1) = 37/10000*∑ i, L (JE (Sum.elim vx vy i))^2/2 := by
  obtain ⟨a,h,e⟩ : ∃ a : Fin 4 → Fin 3 → ℝ, (∀ i k, L (Pi.single i (EuclideanSpace.single k 1)) = a i k) ∧ ∀ y, L y = ∑ i, ∑ k, y i k*a i k := by
    refine ⟨_,fun _ _ => rfl,fun y => ?_⟩
    --> y : Y  ⊢ L y = ∑ i, ∑ k, (y i).ofLp k * L (Pi.single i (EuclideanSpace.single k 1))
    simp only [←smul_eq_mul,←map_smul,←map_sum]; congr 1; ext a b
    --> a : Fin 4;  b : Fin 3
    --> ⊢ (y a).ofLp b = ((∑ x, ∑ x_1, (y x).ofLp x_1 • Pi.single x (EuclideanSpace.single x_1 1)) a).ofLp b
    fin_cases a <;> fin_cases b <;> simp [Fin.sum_univ_three,Fin.sum_univ_four]
  simp only [h]; simp only [e,Fintype.sum_sum_type,Fintype.sum_prod_type,Fin.sum_univ_three,Fin.sum_univ_four]
  simp [JEa,Jc,vx,vy,ee]; ring_nf; rw [lamq]; ring
lemma ener : ∃ c : ℝ, 0<c ∧ ∀ p : Y → ℝ, Good p → ∀ e, SY.energy p = 37/10000*(c*QW e (fun z => p (JE z))+(e+3/2)*∫ y, p y^2) := by
  obtain ⟨c,p,h⟩ := JEi
  --> c : ℝ;  p : 0 < c;  h : ∀ (f : Y → ℝ), ∫ (y : Y), f y = c * ∫ (z : W), f (JE z)
  refine ⟨c,p,fun p g e => ?_⟩
  --> p : Y → ℝ;  g : Good p;  e : ℝ
  have G : Good fun z => p (JE z) := g.comp JE.toLinearMap JE.injective
  rw [Particles.energy,h,h,(((hi (deni (Sum.elim vx vy) (UTw e) G)).add (G.r.sq.h.c (e+3/2))).c (37/10000)).eq]
  --> ⊢ c * (37 / 10000 * ((∫ (x : W), den (Sum.elim vx vy) (UT e) (fun z => p (JE z)) x) + (e + 3 / 2) * ∫ (x : W), p (JE x) ^ 2)) = 37 / 10000 * ((c * QW e fun z => p (JE z)) + (e + 3 / 2) * (c * ∫ (z : W), p (JE z) ^ 2))
  · unfold QW; /-> ⊢ … = 37 / 10000 * ((c * ∫ (z : W), den (Sum.elim vx vy) (UT e) (fun z => p (JE z)) z) + …) -/ ring
  --> ⊢ ∀ (x : W), kinetic SY.mass p (JE x) + SY.potential (JE x) * p (JE x) ^ 2 = 37 / 10000 * (den (Sum.elim vx vy) (UT e) (fun z => p (JE z)) x + (e + 3 / 2) * p (JE x) ^ 2)
  intro z
  --> z : W
  --> ⊢ kinetic SY.mass p (JE z) + SY.potential (JE z) * p (JE z) ^ 2 = 37 / 10000 * (den (Sum.elim vx vy) (UT e) (fun z => p (JE z)) z + (e + 3 / 2) * p (JE z) ^ 2)
  have d v : D v (fun z => p (JE z)) z = fderiv ℝ p (JE z) (JE v) := D_comp g.sm JE.toLinearMap v z
  rw [pot,show kinetic SY.mass p (JE z) = _ from kin _]; simp only [den,d,UT,UU]; /-> ⊢ 37 / 10000 * ∑ i, (fderiv ℝ p (JE z)) (JE (Sum.elim vx vy i)) ^ 2 / 2 + 37 / 10000 * (VC z.1 + (rho z.1 / 2 - -3 / 2) + (n2 z.2 - 3) / 2) * p (JE z) ^ 2 = 37 / 10000 * (∑ x, (fderiv ℝ p (JE z)) (JE (Sum.elim vx vy x)) ^ 2 / 2 + (VC z.1 + (rho z.1 / 2 - e) + (n2 z.2 - 3) / 2) * p (JE z) ^ 2 + (e + 3 / 2) * p (JE z) ^ 2) -/ ring
lemma final {l u f} (lo : ∀ f, Good f → Anti f → 0 ≤ BB l f f) (g : Good f) (an : Anti f) (h : BB u f f<0) :
    37/10000*(l+3/2) ≤ quantity ∧ quantity < 37/10000*(u+3/2) := by
  obtain ⟨c,c0,en⟩ := ener
  --> c : ℝ;  c0 : 0 < c
  --> en : ∀ (p : Y → ℝ), Good p → ∀ (e : ℝ), SY.energy p = 37 / 10000 * ((c * QW e fun z => p (JE z)) + (e + 3 / 2) * ∫ (y : Y), p y ^ 2)
  have lb : ∀ x ∈ SY.energy '' {p | SY.IsState p}, 37/10000*(l+3/2) ≤ x := by
    rintro _ ⟨p,⟨s,k,a,n⟩,rfl⟩
    --> p : (Fin 4 → Space) → ℝ;  s : ContDiff ℝ (↑⊤) p;  k : HasCompactSupport p;  a : SY.Allowed p
    --> n : ∫ (x : Fin 4 → Space), p x ^ 2 = 1  ⊢ 37 / 10000 * (l + 3 / 2) ≤ SY.energy p
    have g := Good.cs s k
    --> g : Good p
    have G : Good fun z => p (JE z) := g.comp JE.toLinearMap JE.injective
    have : 0 ≤ QW l fun z => p (JE z) := by
      rw [QWe l G]; /-> ⊢ 0 ≤ (∫ (y : V), BB l (fun x => p (JE (x, y))) fun x => p (JE (x, y))) + ∑ k, 1 / 2 * ∫ (z : W), (D (vy k) (fun z => p (JE z)) z + z.2 k * p (JE z)) ^ 2 -/ exact add_nonneg (integral_nonneg fun y => lo _ (fib G y).1 ((pau p).1 a y)) (by positivity)
    rw [en p g l,n]; /-> ⊢ 37 / 10000 * (l + 3 / 2) ≤ 37 / 10000 * ((c * QW l fun z => p (JE z)) + (l + 3 / 2) * 1) -/ nlinarith
  obtain ⟨F,s,k,a,q⟩ := upW g an h
  --> F : W → ℝ;  s : Sm F;  k : HasCompactSupport F;  a : AW F;  q : QW u F < 0
  have G := Good.cs s k
  --> G : Good F
  have s' : Sm fun y => F (JE.symm y) := s.cl JE.symm.toLinearMap
  have k' : HasCompactSupport fun y => F (JE.symm y) := k.comp_homeomorph JE.symm.toHomeomorph
  have n : 0<∫ y, F (JE.symm y)^2 := by
    obtain ⟨c,p,h⟩ := JEi
    --> c0 : 0 < c✝
    --> en : ∀ (p : Y → ℝ), Good p → ∀ (e : ℝ), SY.energy p = 37 / 10000 * ((c✝ * QW e fun z => p (JE z)) + (e + 3 / 2) * ∫ (y : Y), p y ^ 2)
    --> p : 0 < c;  h : ∀ (f : Y → ℝ), ∫ (y : Y), f y = c * ∫ (z : W), f (JE z)
    obtain ⟨x,n⟩ : ∃ x, F x≠0 := by
      by_contra! z; rw [funext z] at q; /-> q : (QW u fun x => 0) < 0;  z : ∀ (x : W), F x = 0  ⊢ False -/ simp [QW,den,D_c] at q
    rw [h]; simp only [JE.symm_apply_apply]
    --> ⊢ 0 < c * ∫ (z : W), F z ^ 2
    exact mul_pos p (integral_pos_of_integrable_nonneg_nonzero (x:=x) G.r.sq.1 G.r.sq.i (fun _ => sq_nonneg _) (by positivity))
  obtain ⟨t,t0,e⟩ : ∃ t : ℝ, 0<t ∧ ∫ y, (t*F (JE.symm y))^2=1 := ⟨_,inv_pos.2 (sqrt_pos.2 n),by simp only [mul_pow,integral_const_mul,inv_pow,sq_sqrt n.le,inv_mul_cancel₀ n.ne']⟩
  have g := (Good.cs s' k').c t
  --> g : Good fun x => t * F (JE.symm x)
  have m : SY.energy (fun y => t*F (JE.symm y)) ∈ SY.energy '' {p | SY.IsState p} :=
    ⟨_,⟨g.sm,k'.mul_left,(pau fun y => t*F (JE.symm y)).2 fun y i x => by have := a y i x; simp only [JE.symm_apply_apply] at this ⊢; rw [this]; ring,e⟩,rfl⟩
  refine ⟨le_csInf ⟨_,m⟩ lb,(csInf_le ⟨_,lb⟩ m).trans_lt ?_⟩
  --> ⊢ (SY.energy fun y => t * F (JE.symm y)) < 37 / 10000 * (u + 3 / 2)
  rw [en _ g u,e]; simp only [JE.symm_apply_apply]
  --> ⊢ 37 / 10000 * ((c * QW u fun z => t * F z) + (u + 3 / 2) * 1) < 37 / 10000 * (u + 3 / 2)
  have : QW u (fun z => t*F z) = t^2*QW u F := by
    rw [QW,QW,←integral_const_mul]; refine ic fun z => ?_
    --> z : W  ⊢ den (Sum.elim vx vy) (UT u) (fun z => t * F z) z = t ^ 2 * den (Sum.elim vx vy) (UT u) F z
    simp only [den,D_cm s,mul_pow,mul_div_assoc,←mul_sum]; /-> ⊢ t ^ 2 * ∑ i, D (Sum.elim vx vy i) F z ^ 2 / 2 + UT u z * (t ^ 2 * F z ^ 2) = t ^ 2 * (∑ i, D (Sum.elim vx vy i) F z ^ 2 / 2 + UT u z * F z ^ 2) -/ ring
  rw [this]; /-> ⊢ 37 / 10000 * (c * (t ^ 2 * QW u F) + (u + 3 / 2) * 1) < 37 / 10000 * (u + 3 / 2) -/ linarith [mul_neg_of_pos_of_neg c0 (mul_neg_of_pos_of_neg (pow_pos t0 2) q)]
end Q
end
end
section
open MeasureTheory Real Filter Topology Finset Numerics
noncomputable section
namespace Q
set_option maxHeartbeats 1000000
def sw (k : Fin 3) : X →ₗ[ℝ] X := ⟨⟨fun x i l => x i (Equiv.swap k 2 l),fun _ _ => rfl⟩,fun _ _ => rfl⟩
lemma sw_a (k x i l) : sw k x i l = x i (Equiv.swap k 2 l) := rfl
def OK (P : ℕ) := ∀ f, Good f → Anti f → Sec P f → 0 ≤ BB EL f f
lemma OK.sw {R} (h : OK R) (P : ℕ) (k : Fin 3) (e : ∀ l : Fin 3, R/2^l.val%2 = P/2^(Equiv.swap k 2 l).val%2) : OK P := by
  intro f g an se
  --> f : X → ℝ;  g : Good f;  an : Anti f;  se : Sec P f  ⊢ 0 ≤ BB EL f f
  have v x : Q.sw k (Q.sw k x)=x := by ext; /-> ⊢ (Q.sw k) ((Q.sw k) x) x✝¹ x✝ = x x✝¹ x✝ -/ simp [sw_a]
  refine (h _ (g.comp (Q.sw k) (Function.Involutive.injective v)) (fun i x => ?_) fun l x => ?_).trans_eq (Eq.trans (ic fun x => ?_) (chi (Q.sw k) v _))
  --> i : Fin 3;  x : X  ⊢ f ((Q.sw k) ((gx i) x)) = sg i * f ((Q.sw k) x)
  · refine Eq.trans (congrArg f ?_) (an i _)
    --> ⊢ (Q.sw k) ((gx i) x) = (gx i) ((Q.sw k) x)
    fin_cases i <;> ext j l <;> fin_cases j <;> rfl
  --> l : Fin 3;  x : X  ⊢ f ((Q.sw k) ((rf l) x)) = (-1) ^ (R / 2 ^ ↑l) * f ((Q.sw k) x)
  · rw [neg_one_pow_eq_pow_mod_two,e,←neg_one_pow_eq_pow_mod_two]
    --> ⊢ f ((Q.sw k) ((rf l) x)) = (-1) ^ (P / 2 ^ ↑((Equiv.swap k 2) l)) * f ((Q.sw k) x)
    refine Eq.trans (congrArg f ?_) (se _ _)
    --> ⊢ (Q.sw k) ((rf l) x) = (rf ((Equiv.swap k 2) l)) ((Q.sw k) x)
    ext; /-> ⊢ (Q.sw k) ((rf l) x) x✝¹ x✝ = (rf ((Equiv.swap k 2) l)) ((Q.sw k) x) x✝¹ x✝ -/ simp only [sw_a,rf_a,Equiv.swap_apply_eq_iff]
  --> x : X  ⊢ bd EL (fun x => f ((Q.sw k) x)) (fun x => f ((Q.sw k) x)) x = bd EL f f ((Q.sw k) x)
  have a i l : Q.sw k (ee i l) = ee i (Equiv.swap k 2 l) := by ext; /-> ⊢ (Q.sw k) (ee i l) x✝¹ x✝ = ee i ((Equiv.swap k 2) l) x✝¹ x✝ -/ simp only [sw_a,ee,Equiv.swap_apply_eq_iff]
  have r j : r2 j (Q.sw k x) = r2 j x := by fin_cases k <;> simp [r2,n2,sw_a,Equiv.swap_apply_def] <;> ring
  have s : rho (Q.sw k x) = rho x := by fin_cases k <;> simp [rho,n2,sw_a,Equiv.swap_apply_def] <;> ring
  simp only [bd,D_comp g.sm,a,UU,VC,ir,r,s]
  --> ⊢ (∑ x_1, ∑ x_2, D (ee x_1 ((Equiv.swap k 2) x_2)) f ((Q.sw k) x) * D (ee x_1 ((Equiv.swap k 2) x_2)) f ((Q.sw k) x)) / 2 + (lam * ∑ j, (√(r2 j x))⁻¹ + (rho x / 2 - EL)) * (f ((Q.sw k) x) * f ((Q.sw k) x)) = (∑ i, ∑ k_1, D (ee i k_1) f ((Q.sw k) x) * D (ee i k_1) f ((Q.sw k) x)) / 2 + (lam * ∑ j, (√(r2 j x))⁻¹ + (rho x / 2 - EL)) * (f ((Q.sw k) x) * f ((Q.sw k) x))
  congr 2; /-> ⊢ ∑ x_1, … = ∑ i, … -/ exact sum_congr rfl fun i _ => Equiv.sum_comp (Equiv.swap k 2) fun l => D (ee i l) f (Q.sw k x)*D (ee i l) f (Q.sw k x)
lemma lower (F : Facts) (f) (g : Good f) (an : Anti f) : 0 ≤ BB EL f f := by
  obtain ⟨-,l,u,b,-⟩ := F.2.2.2.2.2.2.2.2.1
  --> l : EL ≤ 40.2;  u : EU ≤ 40.2;  b : 40.3 ≤ beta7
  refine split3 (fun P p f g an se => ?_) g an
  --> g✝ : Good f✝;  an✝ : Anti f✝;  P : ℕ;  p : P < 8;  se : Sec P f
  by_cases h : P=7; swap
  --> h : ¬P = 7
  · have o P (h : P=0 ∨ P=1 ∨ P=3) : OK P := fun f g an se => le_trans (by simpa [bet,el,show P≠7 by omega] using sector F (by omega) g an se (by omega)) (BBm g l)
    have o1 := o 1 (by simp); have o3 := o 3 (by simp)
    --> o1 : OK 1;  o3 : OK 3
    have o4 := o1.sw 4 0 (by decide)
    --> o4 : OK 4
    suffices OK P from this f g an se
    interval_cases P
    --> p : 0 < 8;  se : Sec 0 f;  h : ¬0 = 7  ⊢ OK 0
    exacts [o 0 (by simp),o1,o4.sw 2 1 (by decide),o3,o4,o3.sw 5 1 (by decide),o3.sw 6 0 (by decide),absurd rfl h]
  --> h : P = 7
  subst h
  --> p : 7 < 8;  se : Sec 7 f
  let L f := ∑ I ∈ range (nb 7), vv f 7 I*el 7 I
  have S f (g : Good f) (an : Anti f) (se : Sec 7 f) (h : L f=0) : 0 ≤ BB beta7 f f := by
    have : 0 ≤ BB beta7 f f+6*L f^2 := sector F p g an se (by simp)
    simpa [h] using this
  have r := TTr F EL
  --> r : Res EL (TT ph) (TT (rs EL))
  have n : L (TT ph) ≠ 0 := fun h => by linarith [S _ r.g TTa TTs h,TTu F,BBm r.g (show EU ≤ beta7 by linarith)]
  obtain ⟨t,e⟩ : ∃ t, L f+t*L (TT ph)=0 := ⟨-L f/L (TT ph),by field_simp; /-> ⊢ L f * (1 + -1) = 0 -/ ring⟩
  have G := g.add (r.g.c t)
  --> G : Good fun x => f x + t * TT ph x
  have s := S _ G (fun i x => by simp only [an i,TTa i]; ring) (fun k x => by simp only [se k x,TTs k x]; ring) (by
    --> ⊢ (L fun x => f x + t * TT ph x) = 0
    have c a : cf (fun x => f x+t*TT ph x) a = _ := ((cfh g.r a).add ((cfh r.g.r a).c t)).eq fun x => by ring
    --> c : ∀ (a : Fin 3 → T), cf (fun x => f x + t * TT ph x) a = cf f a + t * cf (TT ph) a
    rw [←e]; /-> ⊢ (L fun x => f x + t * TT ph x) = L f + t * L (TT ph) -/ simp only [L,vv,c3,c,add_mul,sum_add_distrib,mul_sum,mul_assoc])
  --> s : 0 ≤ BB beta7 (fun x => f x + t * TT ph x) fun x => f x + t * TT ph x
  rw [BBe _ EL G,BBq _ g r.g] at s
  --> s : 0 ≤ BB EL f f + 2 * t * BB EL f (TT ph) + t ^ 2 * BB EL (TT ph) (TT ph) + (EL - beta7) * ∫ (x : X), (f x + t * TT ph x) ^ 2
  have d : 0<beta7-EL := by linarith
  have z := ((((hi ((TTr F EM).l.integrable_sq.fun_add (r.g.r.sq.c (-dl)).i)).c (t^2)).add (G.r.sq.h.c ((beta7-EL)^2))).add ((((r.b _ g).c (2*t)).add ((r.b _ r.g).c (t^2))).c (EL-beta7))).pos fun x =>
    (sq_nonneg (t*TT (rs EL) x-(beta7-EL)*(f x+t*TT ph x))).trans_eq (by simp only [TTe,dl]; /-> x : X  ⊢ (t * (TT (rs EM) x + (beta7 - EL) / 2 * TT ph x) - (beta7 - EL) * (f x + t * TT ph x)) ^ 2 = t ^ 2 * (TT (rs EM) x ^ 2 + -((beta7 - EL) ^ 2 / 4) * TT ph x ^ 2) + (beta7 - EL) ^ 2 * (f x + t * TT ph x) ^ 2 + (EL - beta7) * (2 * t * (f x * (TT (rs EM) x + (beta7 - EL) / 2 * TT ph x)) + t ^ 2 * (TT ph x * (TT (rs EM) x + (beta7 - EL) / 2 * TT ph x))) -/ ring)
  --> z : 0 ≤ ((t ^ 2 * ∫ (x : X), TT (rs EM) x ^ 2 + -dl * TT ph x ^ 2) + (beta7 - EL) ^ 2 * ∫ (x : X), (f x + t * TT ph x) ^ 2) + (EL - beta7) * (2 * t * BB EL f (TT ph) + t ^ 2 * BB EL (TT ph) (TT ph))
  refine nonneg_of_mul_nonneg_right ?_ d
  --> ⊢ 0 ≤ (beta7 - EL) * BB EL f f
  nlinarith [mul_nonneg d.le s,mul_nonneg (sq_nonneg t) (neg_nonneg.2 (TTv F).le)]
lemma both (F : Facts) : 37/10000*(EL+3/2) ≤ quantity ∧ quantity < 37/10000*(EU+3/2) := final (lower F) (TTr F 0).g TTa (TTu F)
end Q
end
end
theorem main : Facts → Claim (0.1542119223450774001073) ∧ ¬Claim (0.1542119223453072805819) := by
  intro F
  --> F : Facts
  obtain ⟨a,b⟩ := Q.both F
  --> a : 37 / 10000 * (Numerics.EL + 3 / 2) ≤ quantity;  b : quantity < 37 / 10000 * (Numerics.EU + 3 / 2)
  obtain ⟨c,d⟩ := F.2.2.2.2.2.2.2.2.2.1
  --> c : 40.178897931102000029 ≤ Numerics.EL;  d : Numerics.EU ≤ 40.178897931164129887
  exact ⟨by unfold Claim; linarith,by unfold Claim; /-> ⊢ ¬0.1542119223453072805819 ≤ quantity -/ linarith⟩
```
